# One hole on the triangular lattice: bounds proved in Lean

## Problem

I want a rigorous lower bound on the energy of a single hole in the half-filled Hubbard model on the infinite triangular lattice, at infinite repulsion. Every site but one holds exactly one electron, and the Hamiltonian is −Σ⟨ij⟩,σ (c†ᵢσ cⱼσ + c†ⱼσ cᵢσ), in units of the hopping, restricted to such states. With Nagaoka's choice of signs for the basis states, it swaps the hole with the spin on any of the six neighbouring sites, with amplitude +1. That sign frustrates the hole's motion, and Haerter and Shastry found that it makes the spins order antiferromagnetically, though there is no exchange between them. The bound must hold for every state of the spins. The known value, from DMRG (Sposetti et al., arXiv:1312.6672) and my own diagonalization of small lattices, is about -4.18.

## Result

The exact value is between -4.246983 and -4.154478. The bounds differ by 2.2% of the size of the lower one.

## The claim in Lean 4

```lean
import Mathlib

/-- The hopping along one of the lattice's three directions. Along the other two it is 1. -/
noncomputable def thirdHopping : ℝ := 1

/-- The number of spin states of an electron. -/
abbrev spinStates : ℕ := 2

/-- The sites of the triangular lattice. Neighbours differ by `±(1, 0)`, `±(0, 1)` or `±(1, 1)`. -/
abbrev Site := ℤ × ℤ

/-- A configuration gives the hole's site and a spin at every site. The spin at the hole's own site
is a label that travels with the hole, and changes no energy. -/
abbrev Configuration := Site × (Site → Fin spinStates)

/-- Swaps the hole with the electron a step `d` away from it. -/
def move (d : Site) (c : Configuration) : Configuration :=
  (c.1 + d, c.2 ∘ Equiv.swap c.1 (c.1 + d))

/-- A wavefunction is a finite combination of configurations. The Hamiltonian is real, so real
amplitudes are enough. -/
abbrev Wavefunction := Configuration →₀ ℝ

noncomputable def normSquared (ψ : Wavefunction) : ℝ :=
  ∑ c ∈ ψ.support, ψ c ^ 2

/-- The energy ⟨ψ, H ψ⟩. The factor of 2 counts each hop together with its reverse. -/
noncomputable def energy (ψ : Wavefunction) : ℝ :=
  ∑ c ∈ ψ.support,
    2 * ψ c * (ψ (move (1, 0) c) + ψ (move (0, 1) c) + thirdHopping * ψ (move (1, 1) c))

/-- Every state has energy at least `bound`. -/
def Claim (bound : ℝ) : Prop :=
  ∀ ψ, bound * normSquared ψ ≤ energy ψ
```

## Numerical facts

These assertions were checked in ball arithmetic. The proof assumes them, as the proposition `Facts` about exact real numbers, with their definitions in the namespace `Numerics`. A body of `...` stands for an array in the certificate.

```python
# The facts behind the lower bound. Whatever is marked "untrusted" may be any function at all, as far as the proof goes.
# A signed integer x is stored as the Nat x + zero.
bits = 64
N = 2
n = 11  # spins in the core
turns = 12  # size of the Hamiltonian's point group
def offset(i: Nat) -> Nat: ...
zero = offset(0)

def signed(s: Nat, x: Nat) -> Nat:
    return x if s == 0 else 2 * zero - x

# ---- Words: states of the core's spins. Words with the same numbers of each spin state have the same charge.
words = N ** n

@table(words, n)
def digit(s: Nat, i: Nat) -> Nat:
    return s // N ** i % N

@table(words, n, N)
def put(s: Nat, i: Nat, b: Nat) -> Nat:
    return s + b * N ** i - digit(s, i) * N ** i

def worth(b: Nat) -> Nat: ...
def charges() -> Nat: ...
def count(k: Nat, c: Nat) -> Nat: ...
def rank(s: Nat) -> Nat: ...
def wordStart(c: Nat) -> Nat: ...
def wordList(i: Nat) -> Nat: ...

@table(words)
def charge(s: Nat) -> Nat:
    return sum(worth(digit(s, i)) for i in range(n))

def word(c: Nat, j: Nat) -> Nat:
    return wordList(wordStart(c) + j)

assert all(put(s, i, b) < words and digit(put(s, i, b), i) == b and put(put(s, i, b), i, digit(s, i)) == s and charge(put(s, i, b)) + worth(digit(s, i)) == charge(s) + worth(b) for s in range(words) for i in range(n) for b in range(N))  # fact: puts
assert all(worth(r) < worth(r + 1) for r in range(N - 1))  # fact: worths
assert all(charge(s) < charges() and rank(s) < count(k, charge(s)) and word(charge(s), rank(s)) == s for k in range(n + 1) for s in range(N ** k))  # fact: ranks
assert all(word(c, j) < words and charge(word(c, j)) == c and rank(word(c, j)) == j for c in range(charges()) for j in range(count(n, c)))  # fact: sectors

# ---- Orderings of the core's spins. The first opened(h) are kept, and the rest are traced out.
def orderings() -> Nat: ...
def opened(h: Nat) -> Nat: ...
def order(h: Nat, i: Nat) -> Nat: ...

@table(orderings(), n)
def unorder(h: Nat, j: Nat) -> Nat:
    return sum(i if order(h, i) == j else 0 for i in range(n))

@table(words, orderings())
def kept(s: Nat, h: Nat) -> Nat:
    return sum((digit(s, order(h, i)) if i < opened(h) else 0) * N ** i for i in range(n))

@table(words, orderings())
def rest(s: Nat, h: Nat) -> Nat:
    return sum((0 if i < opened(h) else digit(s, order(h, i))) * N ** i for i in range(n))

assert all(order(h, i) < n and unorder(h, i) < n and unorder(h, order(h, i)) == i and order(h, unorder(h, i)) == i for h in range(orderings()) for i in range(n))  # fact: orders
assert all(opened(h) <= n and kept(s, h) < N ** opened(h) and rest(s, h) < words and charge(s) == charge(kept(s, h)) + charge(rest(s, h)) for s in range(words) for h in range(orderings()))  # fact: splits
assert all((digit(s, order(h, i)) == digit(kept(s, h), i) and kept(put(s, order(h, i), b), h) == put(kept(s, h), i, b) and rest(put(s, order(h, i), b), h) == rest(s, h)) if i < opened(h) else (digit(s, order(h, i)) == digit(rest(s, h), i) and kept(put(s, order(h, i), b), h) == kept(s, h) and rest(put(s, order(h, i), b), h) == put(rest(s, h), i, b)) for s in range(words) for h in range(orderings()) for i in range(n) for b in range(N))  # fact: splitPuts

# ---- Untrusted: unpack each link's multiplier from Young's orthogonal basis into a matrix on words, by four sparse maps.
def links() -> Nat: ...
def firstLink(k: Nat) -> Nat: ...
def width(stage: Nat, k: Nat) -> Nat: ...
def stageStart(stage: Nat, k: Nat) -> Nat: ...
def planStart(stage: Nat, k: Nat) -> Nat: ...
def pieces() -> Nat: ...
def piece(b: Nat, field: Nat) -> Nat: ...
def mapStart(r: Nat) -> Nat: ...
def mapDivisor(r: Nat) -> Nat: ...
def mapOffset(r: Nat) -> Nat: ...
def mapColumn(t: Nat) -> Nat: ...
def mapEntry(t: Nat) -> Nat: ...
def coarse(x: Nat) -> Nat: ...
def fine(x: Nat) -> Nat: ...
def fineBits(l: Nat) -> Nat: ...
def stepSize(l: Nat) -> Nat: ...
half = offset(1)

@table(links())
def linkSize(l: Nat) -> Nat:
    return sum(1 if firstLink(k + 1) <= l else 0 for k in range(n))

@table(links())
def fineStart(l: Nat) -> Nat:
    return 0 if l == 0 else fineStart(l - 1) + fineBits(l - 1) * width(0, linkSize(l - 1))

@table(piece(pieces(), 0))
def pieceOf(x: Nat) -> Nat:
    return sum(1 if piece(b + 1, 0) <= x else 0 for b in range(pieces()))

@table(stageStart(0, n + 1))
def stage0(x: Nat) -> Nat:
    k = sum(1 if stageStart(0, j + 1) <= x else 0 for j in range(n))
    l = firstLink(k) + (x - stageStart(0, k)) // width(0, k)
    p = fineStart(l) + (x - stageStart(0, k)) % width(0, k) * fineBits(l)
    m = 2 ** fineBits(l)
    return half + (coarse(x) * m + (fine(p // 16) + 65536 * (fine(p // 16 + 1) + 65536 * (fine(p // 16 + 2) + 65536 * fine(p // 16 + 3)))) // 2 ** (p % 16) % m) * stepSize(l) - 128 * m * stepSize(l)

@table(stageStart(1, n + 1))
def stage1(x: Nat) -> Nat:
    k = sum(1 if stageStart(1, j + 1) <= x else 0 for j in range(n))
    p = planStart(1, k) + (x - stageStart(1, k)) % width(1, k)
    b = pieceOf(p)
    r = piece(b, 1) + (p - piece(b, 0)) // piece(b, 2) % piece(b, 3)
    base = stageStart(0, k) + (x - stageStart(1, k)) // width(1, k) * width(0, k) + piece(b, 4) + (p - piece(b, 0)) // piece(b, 5) % piece(b, 6) * piece(b, 7)
    stride = piece(b, 8)
    first = mapStart(r)
    divisor = mapDivisor(r)
    def part(e: Nat, v: Nat) -> Nat:
        return e // 2 * (v + e % 2 * 2 * half - e % 2 * 2 * v) // divisor
    return half + sum(part(mapEntry(first + t), stage0(base + mapColumn(first + t) * stride)) for t in range(mapStart(r + 1) - first)) - mapOffset(r)

# Left out here: 42 repetitive lines, which define stage2, stage3, stage4.

def rowAt(k: Nat, s: Nat) -> Nat: ...
def columnAt(k: Nat, s: Nat) -> Nat: ...

@table(links())
def linkStart(l: Nat) -> Nat:
    return stageStart(4, linkSize(l)) + (l - firstLink(linkSize(l))) * width(4, linkSize(l))

def unpacked(l: Nat, s: Nat, t: Nat) -> Nat:
    k = linkSize(l)
    return zero + stage4(linkStart(l) + rowAt(k, s) + columnAt(k, t)) - half

# ---- Each multiplier commutes with the operators that change one spin state into the next or the previous.
def multiplier(l: Nat, s: Nat, t: Nat) -> Nat:
    return min(unpacked(l, s, t), 2 * zero) if charge(s) == charge(t) else zero

def commutes(l: Nat, a: Nat, b: Nat, s: Nat, t: Nat) -> Nat:
    return 1 if sum(multiplier(l, put(s, i, b), t) if digit(s, i) == a else zero for i in range(linkSize(l))) == sum(multiplier(l, s, put(t, i, a)) if digit(t, i) == b else zero for i in range(linkSize(l))) else 0

def invariant(l: Nat, a: Nat, b: Nat, s: Nat) -> Nat:
    c = charge(s) + worth(b) - worth(a)
    return 1 if all(commutes(l, a, b, s, word(c, j)) == 1 for j in range(count(linkSize(l), c))) else 0

assert all(invariant(l, r, r + 1, s) == 1 and invariant(l, r + 1, r, s) == 1 for l in range(links()) for r in range(N - 1) for s in range(N ** linkSize(l)))  # fact: invariants

# ---- Geometry. A frame sends slots to sites: slots below n hold the core's spins, and slot n holds the hole.
def sites() -> Nat: ...
def window() -> Nat: ...
def siteX(p: Nat) -> Nat: ...
def siteY(p: Nat) -> Nat: ...
def siteAt(x: Nat, y: Nat) -> Nat: ...
def turnX(g: Nat, p: Nat) -> Nat: ...
def turnY(g: Nat, p: Nat) -> Nat: ...
def orbits() -> Nat: ...
def copies() -> Nat: ...
def frame(f: Nat, i: Nat) -> Nat: ...
def unframe(f: Nat, p: Nat) -> Nat: ...

def turnEntry(g: Nat, i: Nat) -> Nat:
    return (493064 if i == 0 else 190216 if i == 1 else 417040 if i == 2 else 38480) // 3 ** g % 3

# The image of site p under the motion that turns by g and takes site x to site y.
@table(turns, window(), window(), window())
def moved(g: Nat, x: Nat, y: Nat, p: Nat) -> Nat:
    return siteAt(turnX(g, p) + siteX(y) - turnX(g, x), turnY(g, p) + siteY(y) - turnY(g, x))

assert n < window() and window() <= sites() and 0 < copies()  # fact: sizes
assert all(siteAt(siteX(p), siteY(p)) == p for p in range(sites()))  # fact: distinct
assert all(frame(f, i) < window() and unframe(f, i) < window() and unframe(f, frame(f, i)) == i and frame(f, unframe(f, i)) == i for f in range(orbits() * copies()) for i in range(window()))  # fact: frames
assert all(moved(g, x, y, p) < sites() and real(siteX(moved(g, x, y, p))) - siteX(y) == (real(turnEntry(g, 0)) - 1) * (real(siteX(p)) - siteX(x)) + (real(turnEntry(g, 1)) - 1) * (real(siteY(p)) - siteY(x)) and real(siteY(moved(g, x, y, p))) - siteY(y) == (real(turnEntry(g, 2)) - 1) * (real(siteX(p)) - siteX(x)) + (real(turnEntry(g, 3)) - 1) * (real(siteY(p)) - siteY(x)) for g in range(turns) for x in range(window()) for y in range(window()) for p in range(window()))  # fact: motions

def place(f: Nat, h: Nat, i: Nat) -> Nat:
    j = order(h, i) if i < n else i
    return frame(f, j) if j < window() else j

def unplace(f: Nat, h: Nat, p: Nat) -> Nat:
    j = unframe(f, p) if p < window() else p
    return unorder(h, j) if j < n else j

# A link is an operator, given by two frames with orderings, and its multiplier.
def linkFrame(e: Nat, l: Nat) -> Nat: ...
def linkOrder(e: Nat, l: Nat) -> Nat: ...

def linkPlace(e: Nat, l: Nat, i: Nat) -> Nat:
    return place(linkFrame(e, l), linkOrder(e, l), i)

def linkMove(l: Nat, p: Nat) -> Nat:
    return linkPlace(1, l, unplace(linkFrame(0, l), linkOrder(0, l), p))

assert all(linkFrame(e, l) < orbits() * copies() and linkOrder(e, l) < orderings() for l in range(links()) for e in range(2))  # fact: linkEnds

# Whether the frames f, f2 with the orderings h, h2 give the operator of link l, up to a motion that turns by g.
def turnBack(g: Nat) -> Nat: ...

def same(l: Nat, g: Nat, f: Nat, h: Nat, f2: Nat, h2: Nat) -> Nat:
    x = place(f, h, n)
    y = linkPlace(0, l, n)
    return 1 if g < turns and moved(g, x, y, x) == y and all(moved(g, x, y, place(f, h, i)) == linkPlace(0, l, i) for i in range(linkSize(l))) and all(linkMove(l, moved(g, x, y, p)) == moved(g, x, y, place(f2, h2, unplace(f, h, p))) for p in range(window())) and all(linkMove(l, q) == q or (moved(turnBack(g), y, x, q) < window() and moved(g, x, y, moved(turnBack(g), y, x, q)) == q) for q in range(window())) else 0

# ---- The certificate's block between copy g of orbit a and copy h of orbit b is a sum of terms, which depend on a, b and ratio(g, h).
def ratio(g: Nat, h: Nat) -> Nat: ...
def opposite(d: Nat) -> Nat: ...
def termStart(a: Nat, b: Nat, d: Nat) -> Nat: ...
def termCount(a: Nat, b: Nat, d: Nat) -> Nat: ...
def termLink(j: Nat) -> Nat: ...
def termLeft(j: Nat) -> Nat: ...
def termRight(j: Nat) -> Nat: ...
def termSign(j: Nat) -> Nat: ...
def termWeight(j: Nat) -> Nat: ...
def termTurn(j: Nat) -> Nat: ...
def turnFrom(t: Nat, g: Nat) -> Nat: ...

def goodTerm(j: Nat, a: Nat, g: Nat, b: Nat, h: Nat) -> Nat:
    l = termLink(j)
    return 1 if l < links() and termLeft(j) < orderings() and termRight(j) < orderings() and opened(termLeft(j)) == linkSize(l) and opened(termRight(j)) == linkSize(l) and same(l, turnFrom(termTurn(j), g), a * copies() + g, termLeft(j), b * copies() + h, termRight(j)) == 1 else 0

assert all(ratio(g, h) < copies() and opposite(ratio(g, h)) == ratio(h, g) for g in range(copies()) for h in range(copies()))  # fact: ratios
assert all(sum(1 if ratio(g, h) == d else 0 for g in range(copies()) for h in range(copies())) == copies() for d in range(copies()))  # fact: ratioCounts
assert all(goodTerm(termStart(a, b, ratio(g, h)) + j, a, g, b, h) == 1 for a in range(orbits()) for g in range(copies()) for b in range(orbits()) for h in range(copies()) for j in range(termCount(a, b, ratio(g, h))))  # fact: terms

# ---- All links cancel, except for the first few. Those are the identity (kind 0), and hops by (1, 0) and by (1, 1).
def specials() -> Nat: ...
def kind(l: Nat) -> Nat: ...

def uses(l: Nat, s: Nat, first: Nat, m: Nat) -> Nat:
    return sum(termWeight(first + j) if termLink(first + j) == l and min(termSign(first + j), 1) == s else 0 for j in range(m))

def total(l: Nat, s: Nat) -> Nat:
    return sum(uses(l, s, termStart(a, b, d), termCount(a, b, d)) for a in range(orbits()) for b in range(orbits()) for d in range(copies()))

def isHop(l: Nat) -> Nat:
    x = linkPlace(0, l, n)
    y = linkPlace(1, l, n)
    return 1 if kind(l) < 3 and linkSize(l) == 0 and siteX(y) == siteX(x) + min(kind(l), 1) and siteY(y) == siteY(x) + kind(l) // 2 and all(linkPlace(1, l, i) == (y if linkPlace(0, l, i) == x else x if linkPlace(0, l, i) == y else linkPlace(0, l, i)) for i in range(window())) else 0

def coefficient(c: Nat) -> Real:
    return sum((real(total(l, 0)) - total(l, 1)) * (real(multiplier(l, 0, 0)) - zero) if l < specials() and kind(l) == c else 0 for l in range(links())) / 274877906944

assert all(isHop(l) == 1 if l < specials() else total(l, 0) == total(l, 1) for l in range(links()))  # fact: balance
assert -4.246983 <= show(-coefficient(0) - abs(coefficient(1) - 4) - abs(coefficient(2) - 2 * real(1)))  # fact: lowerBound

# ---- The highest-weight vectors. Vector J of charge c is vector number vectorStart(c) + J, a signed sum of words.
def vectors() -> Nat: ...
def vectorStart(c: Nat) -> Nat: ...
def vectorCount(c: Nat) -> Nat: ...
def vectorCharge(v: Nat) -> Nat: ...
def length(v: Nat) -> Nat: ...
def entryRank(v: Nat, t: Nat) -> Nat: ...
def mostWords() -> Nat: ...
def mostVectors() -> Nat: ...

# The matrix of the operator that turns spin state r + 1 into r. Each row of the Casimir matrix is a sum of its rows.
def raising(r: Nat, s: Nat, t: Nat) -> Nat:
    return sum(1 if digit(s, i) == r and put(s, i, r + 1) == t else 0 for i in range(n))

def casimir(s: Nat, t: Nat) -> Nat:
    return sum(raising(digit(s, i) - 1, put(s, i, digit(s, i) - 1), t) if 0 < digit(s, i) else 0 for i in range(n))

@table(vectors(), mostWords())
def vector(v: Nat, i: Nat) -> Real:
    return sum((1 if t % 2 == 0 else -1) if entryRank(v, t) == i else 0 for t in range(length(v)))

assert all(vectorStart(c) + J < vectors() and vectorCharge(vectorStart(c) + J) == c and J < mostVectors() and count(n, c) <= mostWords() and all(entryRank(vectorStart(c) + J, t) < count(n, c) for t in range(length(vectorStart(c) + J))) for c in range(charges()) for J in range(vectorCount(c)))  # fact: vectorShapes

def killed(c: Nat, i: Nat) -> Nat:
    @table(count(n, c) * min(vectorCount(c), 1))
    def row(j: Nat) -> Real:
        return casimir(word(c, i), word(c, j))
    return 1 if all(sum(row(j) * vector(vectorStart(c) + J, j) for j in range(count(n, c))) == 0 for J in range(vectorCount(c))) else 0

assert all(killed(c, i) == 1 for c in range(charges()) for i in range(count(n, c)))  # fact: highest
assert all(psd(count(n, c), lambda i, j: casimir(word(c, i), word(c, j)) + sum(vector(vectorStart(c) + J, i) * vector(vectorStart(c) + J, j) for J in range(vectorCount(c))) - (0.0001 if i == j else 0)) for c in range(charges()))  # fact: complete

# ---- The certificate, on words and then on highest-weight vectors.
def term(j: Nat, s: Nat, t: Nat) -> Nat:
    return termWeight(j) * (signed(termSign(j), multiplier(termLink(j), kept(s, termLeft(j)), kept(t, termRight(j)))) if rest(s, termLeft(j)) == rest(t, termRight(j)) else zero)

@table(orbits(), orbits(), copies())
def weights(a: Nat, b: Nat, d: Nat) -> Nat:
    return sum(termWeight(termStart(a, b, d) + j) for j in range(termCount(a, b, d)))

def termSum(a: Nat, b: Nat, d: Nat, s: Nat, t: Nat) -> Nat:
    first = termStart(a, b, d)
    return sum(term(first + j, s, t) for j in range(termCount(a, b, d)))

def pairs() -> Nat: ...
def pairAt(a: Nat, b: Nat, d: Nat) -> Nat: ...
def pairPart(p: Nat, i: Nat) -> Nat: ...
def cellStart(c: Nat) -> Nat: ...
def dominant(i: Nat) -> Nat: ...
def dominants() -> Nat: ...
cells = cellStart(charges())

@table(cells, 2)
def cellWord(x: Nat, e: Nat) -> Nat:
    c = dominant(sum(1 if cellStart(dominant(i) + 1) <= x else 0 for i in range(dominants())))
    return word(c, (x - cellStart(c)) // count(n, c) if e == 0 else (x - cellStart(c)) % count(n, c))

def cell(c: Nat, i: Nat) -> Nat:
    return cellStart(c) + i * count(n, c)

assert all(pairAt(a, b, d) < pairs() and pairPart(pairAt(a, b, d), 0) == a and pairPart(pairAt(a, b, d), 1) == b and pairPart(pairAt(a, b, d), 2) == d for a in range(orbits()) for b in range(a + 1) for d in range(copies()))  # fact: pairList
assert all(vectorCount(c) == 0 or all(cell(c, i) + j < cells and cellWord(cell(c, i) + j, 0) == word(c, i) and cellWord(cell(c, i) + j, 1) == word(c, j) for i in range(count(n, c)) for j in range(count(n, c))) for c in range(charges()))  # fact: cellList

@table(pairs(), cells)
def onWords(p: Nat, x: Nat) -> Nat:
    a = pairPart(p, 0)
    b = pairPart(p, 1)
    d = pairPart(p, 2)
    return zero + termSum(a, b, d, cellWord(x, 0), cellWord(x, 1)) + termSum(b, a, opposite(d), cellWord(x, 1), cellWord(x, 0)) - (weights(a, b, d) + weights(b, a, opposite(d))) * zero

@table(pairs(), mostWords(), vectors())
def halfway(p: Nat, i: Nat, v: Nat) -> Nat:
    first = cell(vectorCharge(v), i)
    return zero + sum(signed(t % 2, onWords(p, first + entryRank(v, t))) for t in range(length(v))) - length(v) * zero if i < count(n, vectorCharge(v)) else zero

@table(pairs(), vectors(), mostVectors())
def onVectors(p: Nat, v: Nat, I: Nat) -> Nat:
    u = vectorStart(vectorCharge(v)) + I
    return zero + sum(signed(t % 2, halfway(p, entryRank(u, t), v)) for t in range(length(u))) - length(u) * zero if I < vectorCount(vectorCharge(v)) else zero

assert all(0 < onWords(p, x) and onWords(p, x) <= 2 * zero for p in range(pairs()) for x in range(cells))  # fact: range1
assert all(0 < halfway(p, i, v) and halfway(p, i, v) <= 2 * zero for p in range(pairs()) for i in range(mostWords()) for v in range(vectors()))  # fact: range2
assert all(0 < onVectors(p, v, I) for p in range(pairs()) for v in range(vectors()) for I in range(mostVectors()))  # fact: range3

# ---- Its blocks under the core's point group are positive.
def irreps() -> Nat: ...
def irrepSize(r: Nat) -> Nat: ...
def fourier(r: Nat, u: Nat, v: Nat, d: Nat) -> Real: ...
def wave(r: Nat, l: Nat, u: Nat, g: Nat) -> Real: ...

assert all(sum(wave(r, l, u, g) * fourier(r, u, v, d) * wave(r, l, v, h) for r in range(irreps()) for l in range(copies()) for u in range(irrepSize(r)) for v in range(irrepSize(r))) == (5184 if ratio(g, h) == d else 0) for g in range(copies()) for h in range(copies()) for d in range(copies()))  # fact: inversion

def reduced(c: Nat, a: Nat, b: Nat, d: Nat, I: Nat, J: Nat) -> Real:
    return real(onVectors(pairAt(a, b, d), vectorStart(c) + J, I) if b <= a else onVectors(pairAt(b, a, opposite(d)), vectorStart(c) + I, J)) - zero

def block(c: Nat, r: Nat, x: Nat, y: Nat) -> Real:
    m = vectorCount(c)
    e = irrepSize(r)
    return sum(fourier(r, x % e, y % e, d) * reduced(c, x // e // m, y // e // m, d, x // e % m, y // e % m) for d in range(copies()))

def dominantAt(c: Nat) -> Nat: ...

assert all(vectorCount(c) == 0 or (dominantAt(c) < dominants() and dominant(dominantAt(c)) == c) for c in range(charges()))  # fact: dominantList
assert all(psd(orbits() * vectorCount(dominant(i)) * irrepSize(r), lambda x, y: block(dominant(i), r, x, y)) for i in range(dominants()) for r in range(irreps()))  # fact: positive

# ==== The facts behind the upper bound. A complex number is a pair: part 0 is real, and part 1 imaginary.
# The trial state is a matrix product along a chain of sites near the hole. Site p of the chain is (chainX(p), chainY(p)) - middle.
def chain() -> Nat: ...
def middle() -> Nat: ...
def chainX(p: Nat) -> Nat: ...
def chainY(p: Nat) -> Nat: ...
def chainAt(x: Nat, y: Nat) -> Nat: ...
def lag(k: Nat) -> Nat: ...
def bond(p: Nat) -> Nat: ...
def mostBond() -> Nat: ...
def active(p: Nat) -> Nat: ...
def tensorStart(p: Nat) -> Nat: ...
def tensorHigh(x: Nat) -> Nat: ...
def tensorLow(x: Nat) -> Nat: ...
def stretch(p: Nat) -> Real: ...

def tensorWhole(p: Nat, t: Nat, a: Nat, b: Nat, e: Nat) -> Nat:
    x = tensorStart(p) + ((a * 2 + t) * bond(p + 1) + b) * 2 + e
    return tensorHigh(x) * 256 + tensorLow(x) if active(p) == 1 else 49152 if a == b and e == 0 else 32768

def tensor(p: Nat, t: Nat, a: Nat, b: Nat, e: Nat) -> Real:
    return (real(tensorWhole(p, t, a, b, e)) - 32768) / 16384

# Hop k is by (0, 0), (1, 0), (0, 1) or (1, 1). It moves the chain along itself by lag(k).
assert all(chainAt(chainX(p), chainY(p)) == p for p in range(chain()))  # fact: chainDistinct
assert all(active(p) != 1 or (p + lag(k) < chain() and chainX(p + lag(k)) == chainX(p) + k % 2 and chainY(p + lag(k)) == chainY(p) + k // 2) for k in range(4) for p in range(chain()))  # fact: chainShifts
assert bond(0) == 1 and bond(1) == 1 and active(0) != 1 and all(lag(k) <= chain() and all(bond(chain() - j) == 1 for j in range(lag(k) + 1)) for k in range(4))  # fact: chainEnds

# No tensor stretches a vector's squared length by more than stretch(p).
def flat(p: Nat, i: Nat, t: Nat, b: Nat, e: Nat) -> Real:
    return tensor(p, t, i // 2, b, e) if i % 2 == 0 else -tensor(p, t, i // 2, b, 1) if e == 0 else tensor(p, t, i // 2, b, 0)

assert all(0 < stretch(p) and psd(bond(p) * 2, lambda i, j: (2 * stretch(p) if i == j else 0) - sum(flat(p, i, t, b, e) * flat(p, j, t, b, e) for t in range(2) for b in range(bond(p + 1)) for e in range(2))) for p in range(chain()))  # fact: stretches

# Gate m acts on all pairs of electrons that are (gateX(m), gateY(m)) - middle apart.
def gates() -> Nat: ...
def gateX(m: Nat) -> Nat: ...
def gateY(m: Nat) -> Nat: ...
def gateAngle(m: Nat) -> Real: ...

def holeAt(k: Nat) -> Nat:
    return chainAt(middle() + k % 2, middle() + k // 2)

def ahead(k: Nat, m: Nat) -> Nat:
    return chainAt(gateX(m) + k % 2, gateY(m) + k // 2)

def behind(k: Nat, m: Nat) -> Nat:
    return chainAt(2 * middle() + k % 2 - gateX(m), 2 * middle() + k // 2 - gateY(m))

assert active(holeAt(0)) != 1 and all(holeAt(k) < chain() and chainX(holeAt(k)) == middle() + k % 2 and chainY(holeAt(k)) == middle() + k // 2 for k in range(4))  # fact: holes
assert all(ahead(k, m) < chain() and behind(k, m) < chain() and chainX(ahead(k, m)) == gateX(m) + k % 2 and chainY(ahead(k, m)) == gateY(m) + k // 2 and chainX(behind(k, m)) + gateX(m) == 2 * middle() + k % 2 and chainY(behind(k, m)) + gateY(m) == 2 * middle() + k // 2 for k in range(4) for m in range(gates()))  # fact: gateSites

def gateField(k: Nat, p: Nat) -> Real:
    return sum((gateAngle(m) if ahead(k, m) == p else 0) + (gateAngle(m) if behind(k, m) == p else 0) for m in range(gates()))

# The weight of spin t on site p, when hop k turns the moving electron's spin from v into u.
def siteWeight(k: Nat, u: Nat, v: Nat, p: Nat, t: Nat, e: Nat) -> Real:
    angle = (1 - 2 * real(t)) * ((1 - 2 * real(v)) * gateField(k, p) - (1 - 2 * real(u)) * gateField(0, p))
    size = real(1 if t == u else 0) if k != 0 and p == holeAt(0) else real(1 if t == v else 0) if k != 0 and p == holeAt(k) else 0.5
    return size * (cos(angle) if e == 0 else sin(angle))

# Untrusted: the partial contractions in fixed point. Contraction c has k = (c + 3) // 4, and 2 u + v = (c + 3) % 4.
def below(x: Real, i: Nat, low: Nat) -> Nat:
    return low if i == 0 else below(x, i - 1, low + 2 ** (i - 1) if low + 2 ** (i - 1) < x else low)

@table(13, chain(), 2, 2)
def weightWhole(c: Nat, p: Nat, t: Nat, e: Nat) -> Nat:
    return below((siteWeight((c + 3) // 4, (c + 3) // 2 % 2, (c + 3) % 2, p, t, e) + 2) * 274877906944 + 0.5, 40, 0)

# The product of a 16-bit and a 40-bit number, or its negative, plus 2^54.
def times(s: Nat, x: Nat, y: Nat) -> Nat:
    z = x if s == 0 else 65536 - x
    return z * y + 36028797018963968 - 32768 * y - 549755813888 * z

# The product of two 40-bit numbers over 2^20, or its negative, plus 2^58.
def timesLong(s: Nat, x: Nat, y: Nat) -> Nat:
    z = x if s == 0 else 1099511627776 - x
    return z // 1048576 * y + z % 1048576 * y // 1048576 + 576460752303423488 - 524288 * (y + z)

# The loops have at most seven steps, which stops the checker from starting threads for each entry.
@table(2 * chain() + 1, 13, 2, mostBond(), mostBond(), 2)
def swept(q: Nat, c: Nat, t: Nat, a: Nat, b: Nat, e: Nat) -> Nat:
    p = (q - 1) // 2
    r = p - lag((c + 3) // 4)
    return (3 - e) * 274877906944 if q == 0 else ((sum(times(f * (1 - e), tensorWhole(p, t, 49 * i2 + 7 * i1 + i, a, f), swept(q - 1, c, 0, 49 * i2 + 7 * i1 + i, b, (e + f) % 2)) for f in range(2) for i2 in range((bond(p) + 48) // 49) for i1 in range(min(7, (bond(p) + 6) // 7 - 7 * i2)) for i in range(min(7, bond(p) - 49 * i2 - 7 * i1))) + 9007199254749184 - bond(p) * 36028797018963968) // 16384 if a < bond(p + 1) and b < bond(r) else 0) if q % 2 == 1 else (sum(timesLong(g * (1 - e), weightWhole(c, p, s, g), (sum(times(f * ((e + g) % 2), tensorWhole(r, s, 49 * j2 + 7 * j1 + j, b, f), swept(q - 1, c, s, a, 49 * j2 + 7 * j1 + j, (e + g + f) % 2)) for f in range(2) for j2 in range((bond(r) + 48) // 49) for j1 in range(min(7, (bond(r) + 6) // 7 - 7 * j2)) for j in range(min(7, bond(r) - 49 * j2 - 7 * j1))) + 9007199254749184 - bond(r) * 36028797018963968) // 16384) for s in range(2) for g in range(2)) + 144115188075986944 - 1152921504606846976) // 262144 if t == 0 and a < bond(p + 1) and b < bond(r + 1) else 0

def guess(k: Nat, u: Nat, v: Nat, p: Nat, a: Nat, b: Nat, e: Nat) -> Real:
    return real(1 - e) if p == 0 else real(swept(2 * p, 4 * k + 2 * u + v - 3, 0, a, b, e)) / 274877906944 - 2

# How far one exact step from the guess at site p lands from the next guess.
@table(4, 2, 2, chain())
def miss(k: Nat, u: Nat, v: Nat, p: Nat) -> Real:
    r = p - lag(k)
    @table(2, 2)
    def W(t: Nat, e: Nat) -> Real:
        return siteWeight(k, u, v, p, t, e)
    @table(bond(r), bond(p), 2)
    def E(j: Nat, i: Nat, e: Nat) -> Real:
        return guess(k, u, v, p, i, j, e)
    @table(2, bond(p + 1), bond(p), 2)
    def K(t: Nat, a: Nat, i: Nat, e: Nat) -> Real:
        return W(t, 0) * tensor(p, t, i, a, 0) - W(t, 1) * tensor(p, t, i, a, 1) if e == 0 else W(t, 0) * tensor(p, t, i, a, 1) + W(t, 1) * tensor(p, t, i, a, 0)
    @table(2, bond(r + 1), bond(r), 2)
    def B(t: Nat, b: Nat, j: Nat, e: Nat) -> Real:
        return tensor(r, t, j, b, e)
    @table(2, bond(p + 1), bond(r), 2)
    def M(t: Nat, a: Nat, j: Nat, e: Nat) -> Real:
        return sum(K(t, a, i, 0) * E(j, i, 0) - K(t, a, i, 1) * E(j, i, 1) if e == 0 else K(t, a, i, 0) * E(j, i, 1) + K(t, a, i, 1) * E(j, i, 0) for i in range(bond(p)))
    return sum(abs(sum(M(t, a, j, 0) * B(t, b, j, 0) + M(t, a, j, 1) * B(t, b, j, 1) for t in range(2) for j in range(bond(r))) - guess(k, u, v, p + 1, a, b, 0)) + abs(sum(M(t, a, j, 1) * B(t, b, j, 0) - M(t, a, j, 0) * B(t, b, j, 1) for t in range(2) for j in range(bond(r))) - guess(k, u, v, p + 1, a, b, 1)) for a in range(bond(p + 1)) for b in range(bond(r + 1)))

@table(4, 2, 2, chain() + 1)
def drift(k: Nat, u: Nat, v: Nat, p: Nat) -> Real:
    return 0 if p == 0 else (2 if p - 1 == holeAt(0) or p - 1 == holeAt(k) else 1) * max(stretch(p - 1), stretch(p - 1 - lag(k))) * drift(k, u, v, p - 1) + miss(k, u, v, p - 1)

# The spiral turns the spins by the unit quaternion (spiral(i)) from each site to the next, and by its square along (1, 1).
def axis(i: Nat) -> Real: ...

def spiral(i: Nat) -> Real:
    s = axis(1) ** 2 + axis(2) ** 2 + axis(3) ** 2
    return (1 - s if i == 0 else 2 * axis(i)) / (1 + s)

def turned(k: Nat, i: Nat) -> Real:
    return spiral(i) if k != 3 else 2 * spiral(0) * spiral(i) - (1 if i == 0 else 0)

def hopBound(k: Nat) -> Real:
    def G(u: Nat, v: Nat, e: Nat) -> Real:
        return guess(k, u, v, chain(), 0, 0, e)
    return turned(k, 0) * (G(0, 0, 0) + G(1, 1, 0)) + turned(k, 1) * (G(1, 1, 1) - G(0, 0, 1)) + turned(k, 2) * (G(0, 1, 0) - G(1, 0, 0)) - turned(k, 3) * (G(0, 1, 1) + G(1, 0, 1)) + sum(drift(k, u, v, chain()) for u in range(2) for v in range(2))

assert show(hopBound(1) + hopBound(2) + real(1) * hopBound(3) - (-4.154478) * (guess(0, 1, 1, chain(), 0, 0, 0) + drift(0, 1, 1, chain()))) < 0  # fact: upperBound
```

The certificate's arrays, by value or by size: worth = [0, 1]; charges = 12; count: 12 × 13; rank: 2048; wordStart = [0, 1, 12, 67, 232, 562, 1024, 1486, 1816, 1981, 2036, 2047, 2048]; wordList: 2048; vectors = 462; vectorStart = [0, 1, 11, 55, 165, 330, 462, 462, 462, 462, 462, 462]; vectorCount = [1, 10, 44, 110, 165, 132, 0, 0, 0, 0, 0, 0]; vectorCharge: 462; length: 462; entryRank: 462 × 32; mostWords = 462; mostVectors = 165; cellStart = [0, 1, 122, 3147, 30372, 139272, 352716, 352716, 352716, 352716, 352716, 352716, 352716]; dominant = [0, 1, 2, 3, 4, 5]; dominants = 6; dominantAt = [0, 1, 2, 3, 4, 5, 6, 6, 6, 6, 6, 6]; copies = 6; irreps = 3; irrepSize = [1, 1, 2]; fourier: 3 × 2 × 2 × 6; wave: 3 × 6 × 2 × 6; ratio: 6 × 6; opposite = [0, 2, 1, 3, 4, 5]; turnBack = [0, 5, 4, 3, 2, 1, 6, 7, 8, 9, 10, 11]; turnFrom: 12 × 6; sites = 625; window = 27; siteX: 625; siteY: 625; siteAt: 25 × 25; turnX: 12 × 27; turnY: 12 × 27; orbits = 17; frame: 102 × 27; unframe: 102 × 27; rowAt: 12 × 2048; columnAt: 12 × 2048; firstLink = [0, 59, 59, 59, 59, 543, 1299, 5061, 9771, 10806, 13236, 13682, 13716]; width: 5 × 12; planStart: 5 × 12; stageStart: 5 × 13; pieces = 216; piece: 217 × 9; mapStart: 13859; mapDivisor: 13858; mapOffset: 13858; mapColumn: 179065; mapEntry: 179065; fineBits: 13716; coarse: 25340211; fine: 1829007; termLink: 36182; termLeft: 36182; termRight: 36182; termSign: 36182; termWeight: 36182; termTurn: 36182; termStart: 17 × 17 × 6; termCount: 17 × 17 × 6; orderings = 826; opened: 826; order: 826 × 11; links = 13716; stepSize: 13716; linkFrame: 2 × 13716; linkOrder: 2 × 13716; offset = [1125899906842624, 2199023255552]; specials = 19; kind = [0, 0, 0, 0, 0, 0, 0, 0, 0, 0, 0, 0, 0, 0, 0, 0, 0, 1, 2]; pairs = 918; pairAt: 17 × 17 × 6; pairPart: 918 × 3; chain = 325; middle = 9; chainX: 325; chainY: 325; chainAt: 19 × 19; lag = [0, 1, 18, 19]; ….

The calls to `show` printed:

```text
[-4.246982449330971576273441 +/- 3.15e-25]
[-3.300060205865731205454594e-5 +/- 2.43e-14]
```

## Proof

Comments that start with `-->` or `/->` are Lean's own output: what is new in the first goal and its hypotheses before the next tactic, apart from very long entries. In them, … is a subterm that hasn't changed since that goal or hypothesis was last shown.

```lean
/-! Names for the numerical facts. -/
def Facts.puts (H : Facts) := H.1
def Facts.worths (H : Facts) := H.2.1
def Facts.ranks (H : Facts) := H.2.2.1
def Facts.sectors (H : Facts) := H.2.2.2.1
def Facts.orders (H : Facts) := H.2.2.2.2.1
def Facts.splits (H : Facts) := H.2.2.2.2.2.1
def Facts.splitPuts (H : Facts) := H.2.2.2.2.2.2.1
def Facts.invariants (H : Facts) := H.2.2.2.2.2.2.2.1

-- Left out here: 28 repetitive declarations (sizes, distinct, frames, …, upperBound).
open Finset
noncomputable section
namespace Lower

def turnMatrix (g : ℕ) : ℤ × ℤ × ℤ × ℤ :=
  ((Numerics.turnEntry g 0 : ℤ) - 1, (Numerics.turnEntry g 1 : ℤ) - 1,
   (Numerics.turnEntry g 2 : ℤ) - 1, (Numerics.turnEntry g 3 : ℤ) - 1)

def applyMatrix (m : ℤ × ℤ × ℤ × ℤ) (p : Site) : Site :=
  (m.1 * p.1 + m.2.1 * p.2, m.2.2.1 * p.1 + m.2.2.2 * p.2)

def mulMatrix (m k : ℤ × ℤ × ℤ × ℤ) : ℤ × ℤ × ℤ × ℤ :=
  (m.1 * k.1 + m.2.1 * k.2.2.1, m.1 * k.2.1 + m.2.1 * k.2.2.2,
   m.2.2.1 * k.1 + m.2.2.2 * k.2.2.1, m.2.2.1 * k.2.1 + m.2.2.2 * k.2.2.2)

lemma apply_mul (m k p) : applyMatrix (mulMatrix m k) p = applyMatrix m (applyMatrix k p) := by
  simp only [applyMatrix, mulMatrix]; /-> ⊢ ((m.1 * k.1 + m.2.1 * k.2.2.1) * p.1 + (m.1 * k.2.1 + m.2.1 * k.2.2.2) * p.2, (m.2.2.1 * k.1 + m.2.2.2 * k.2.2.1) * p.1 + (m.2.2.1 * k.2.1 + m.2.2.2 * k.2.2.2) * p.2) = (m.1 * (k.1 * p.1 + k.2.1 * p.2) + m.2.1 * (k.2.2.1 * p.1 + k.2.2.2 * p.2), m.2.2.1 * (k.1 * p.1 + k.2.1 * p.2) + m.2.2.2 * (k.2.2.1 * p.1 + k.2.2.2 * p.2)) -/ ext <;> ring

abbrev Turn := Fin Numerics.turns

lemma turn_inj : ∀ g h : Turn, turnMatrix g = turnMatrix h → g = h := by decide +kernel
lemma turn_mul : ∀ h g : Turn, ∃ k : Turn, turnMatrix k = mulMatrix (turnMatrix g) (turnMatrix h) := by
  decide +kernel
lemma turn_div : ∀ h k : Turn, ∃ g : Turn, turnMatrix k = mulMatrix (turnMatrix g) (turnMatrix h) := by
  decide +kernel
lemma turn_inv : ∀ g : Turn, ∃ h : Turn, mulMatrix (turnMatrix h) (turnMatrix g) = (1, 0, 0, 1) ∧
    mulMatrix (turnMatrix g) (turnMatrix h) = (1, 0, 0, 1) := by decide +kernel

def turn (g : Turn) : Site ≃+ Site where
  toFun := applyMatrix (turnMatrix g)
  invFun := applyMatrix (turnMatrix (turn_inv g).choose)
  left_inv p := by rw [← apply_mul, (turn_inv g).choose_spec.1]; /-> ⊢ applyMatrix (1, 0, 0, 1) p = p -/ simp [applyMatrix]
  right_inv p := by rw [← apply_mul, (turn_inv g).choose_spec.2]; simp [applyMatrix]
  map_add' p q := by ext <;> simp [applyMatrix] <;> ring

lemma turn_apply (g : Turn) (p) : turn g p = applyMatrix (turnMatrix g) p := rfl

abbrev Motion := Turn × Site

def motion (i : Motion) : Site ≃ Site := (turn i.1).toEquiv.trans (Equiv.addRight i.2)

lemma motion_apply (i : Motion) (p) : motion i p = turn i.1 p + i.2 := rfl

lemma motion_mul (j : Motion) : ∃ e : Motion ≃ Motion, ∀ i p, motion (e i) p = motion i (motion j p) := by
  choose π hπ using turn_mul j.1
  --> π : Turn → Turn;  hπ : ∀ (g : Turn), turnMatrix ↑(π g) = mulMatrix (turnMatrix ↑g) (turnMatrix ↑j.1)
  have hb : Function.Bijective π := by
    rw [← Finite.surjective_iff_bijective]
    --> ⊢ Function.Surjective π
    intro k
    --> k : Turn  ⊢ ∃ a, π a = k
    obtain ⟨g, hg⟩ := turn_div j.1 k
    --> g : Turn;  hg : turnMatrix ↑k = mulMatrix (turnMatrix ↑g) (turnMatrix ↑j.1)
    exact ⟨g, turn_inj _ _ (by rw [hπ, hg])⟩
  refine ⟨(Equiv.ofBijective π hb).prodShear fun g => Equiv.addLeft (turn g j.2), fun i p => ?_⟩
  --> i : Motion;  p : Site
  --> ⊢ (motion (((Equiv.ofBijective π hb).prodShear fun g => Equiv.addLeft ((turn g) j.2)) i)) p = (motion i) ((motion j) p)
  have : turn (π i.1) p = turn i.1 (turn j.1 p) := by simp only [turn_apply, hπ, apply_mul]
  simp [motion_apply, this, add_assoc]

abbrev Spins := ℕ → Fin spinStates
abbrev Frame := ℕ ≃ Site
abbrev Kernel := Spins → Spins → ℝ

def config (f : Frame) (i : Motion) (η : Spins) : Configuration :=
  (motion i (f Numerics.n), η ∘ (f.trans (motion i)).symm)

lemma config_eq {f i η} {c : Configuration} :
    config f i η = c ↔ motion i (f Numerics.n) = c.1 ∧ ∀ z, η z = c.2 (motion i (f z)) := by
  rw [config, Prod.ext_iff, Equiv.comp_symm_eq, funext_iff]; /-> ⊢ (((motion i) (f Numerics.n), η ∘ ⇑(Equiv.trans f (motion i)).symm).1 = c.1 ∧ ∀ (x : ℕ), η x = (c.2 ∘ ⇑(Equiv.trans f (motion i))) x) ↔ … -/ rfl

lemma config_fst (f i η) : (config f i η).1 = motion i (f Numerics.n) := rfl
lemma config_snd (f i η z) : (config f i η).2 (motion i (f z)) = η z := (((config_eq).1 rfl).2 z).symm

def chart (f : Frame) : Motion × Spins ≃ Turn × Configuration where
  toFun w := (w.1.1, config f w.1 w.2)
  invFun w := ((w.1, w.2.1 - turn w.1 (f Numerics.n)),
    fun z => w.2.2 (motion (w.1, w.2.1 - turn w.1 (f Numerics.n)) (f z)))
  left_inv w := by
    --> ⊢ (fun w => ((w.1, w.2.1 - (turn w.1) (f Numerics.n)), fun z => w.2.2 ((motion (w.1, w.2.1 - (turn w.1) (f Numerics.n))) (f z)))) ((fun w => (w.1.1, config f w.1 w.2)) w) = w
    have : (config f w.1 w.2).1 - turn w.1.1 (f Numerics.n) = w.1.2 := by simp [config_fst, motion_apply]
    simp only [this, config_snd]
  right_inv w := Prod.ext rfl (config_eq.2 ⟨by simp [motion_apply], fun _ => rfl⟩)

variable (ψ : Wavefunction)

lemma finite_amp (f : Frame) : {w : Motion × Spins | ψ (config f w.1 w.2) ≠ 0}.Finite :=
  ((univ ×ˢ ψ.support).finite_toSet.preimage (chart f).injective.injOn).subset
    fun w hw => by simpa [chart] using hw

def summand (f f' : Frame) (K : Kernel) (w : Motion × Spins × Spins) : ℝ :=
  K w.2.1 w.2.2 * (ψ (config f w.1 w.2.1) * ψ (config f' w.1 w.2.2))

lemma summable (f f' K) : Summable (summand ψ f f' K) := by
  have inj : Function.Injective fun w : Motion × Spins × Spins => ((w.1, w.2.1), (w.1, w.2.2)) := by
    rintro ⟨a, b, c⟩ ⟨a', b', c'⟩ h; /-> a : Motion;  b c : Spins;  a' : Motion;  b' c' : Spins;  h : (fun w => ((w.1, w.2.1), w.1, w.2.2)) (a, b, c) = (fun w => ((w.1, w.2.1), w.1, w.2.2)) (a', b', c')  ⊢ (a, b, c) = (a', b', c') -/ simp_all
  apply summable_of_ne_finset_zero (s := (((finite_amp ψ f).prod (finite_amp ψ f')).preimage inj.injOn).toFinset)
  --> ⊢ ∀ b ∉ ⋯.toFinset, summand ψ f f' K b = 0
  intro w hw
  --> w : Motion × Spins × Spins;  hw : w ∉ ⋯.toFinset  ⊢ summand ψ f f' K w = 0
  simp [summand] at hw ⊢
  --> hw : ¬ψ (config f w.1 w.2.1) = 0 → ψ (config f' w.1 w.2.2) = 0
  --> ⊢ K w.2.1 w.2.2 = 0 ∨ ψ (config f w.1 w.2.1) = 0 ∨ ψ (config f' w.1 w.2.2) = 0
  tauto

/-- The expectation of the operator that takes frame `f'` to frame `f` and acts on the spins by a kernel. -/
def moment (f f' : Frame) : Kernel →ₗ[ℝ] ℝ where
  toFun K := ∑' w, summand ψ f f' K w
  map_add' K L := by rw [← (summable ψ f f' K).tsum_add (summable ψ f f' L)]; /-> ⊢ ∑' (w : Motion × Spins × Spins), summand ψ f f' (K + L) w = ∑' (b : Motion × Spins × Spins), (summand ψ f f' K b + summand ψ f f' L b) -/ simp [summand, add_mul]
  map_smul' c K := by simp [summand, mul_assoc, tsum_mul_left]

lemma moment_apply (f f' K) : moment ψ f f' K = ∑' w, summand ψ f f' K w := rfl

lemma moment_congr {f f' r r' : Frame} {K L : Kernel} (e : Motion ≃ Motion) (u u' : ℕ ≃ ℕ)
    (hu : u Numerics.n = Numerics.n) (hu' : u' Numerics.n = Numerics.n)
    (h : ∀ i z, motion (e i) (f z) = motion i (r (u z))) (h' : ∀ i z, motion (e i) (f' z) = motion i (r' (u' z)))
    (hK : ∀ η η' : Spins, K (η ∘ u) (η' ∘ u') = L η η') : moment ψ f f' K = moment ψ r r' L := by
  have key : ∀ (f r : Frame) (u : ℕ ≃ ℕ), u Numerics.n = Numerics.n → (∀ i z, motion (e i) (f z) = motion i (r (u z))) →
      ∀ i (η : Spins), config f (e i) (η ∘ u) = config r i η := fun f r u hu h i η =>
    config_eq.2 ⟨by rw [h, hu, config_fst], fun z => by rw [h, config_snd]; /-> hu✝ : u✝ Numerics.n = Numerics.n;  h✝ : ∀ (i : Motion) (z : ℕ), (motion (e i)) (f✝ z) = (motion i) (r✝ (u✝ z));  hK : ∀ (η η' : Spins), K (η ∘ ⇑u✝) (η' ∘ ⇑u') = L η η';  i : Motion;  η : Spins;  z : ℕ  ⊢ (η ∘ ⇑u) z = η (u z) -/ rfl⟩
  rw [moment_apply, moment_apply,
    ← (e.prodCongr ((u.symm.arrowCongr (.refl _)).prodCongr (u'.symm.arrowCongr (.refl _)))).tsum_eq]
  --> ⊢ ∑' (c : Motion × (ℕ → Fin spinStates) × (ℕ → Fin spinStates)), summand ψ f f' K ((e.prodCongr ((u.symm.arrowCongr (Equiv.refl (Fin spinStates))).prodCongr (u'.symm.arrowCongr (Equiv.refl (Fin spinStates))))) c) = ∑' (w : Motion × Spins × Spins), summand ψ r r' L w
  refine tsum_congr fun w => ?_
  --> w : Motion × (ℕ → Fin spinStates) × (ℕ → Fin spinStates)
  --> ⊢ summand ψ f f' K (… w) = summand ψ r r' L w
  rw [summand, summand, ← hK, ← key f r u hu h, ← key f' r' u' hu' h']
  rfl

def hop (d : Site) : ℝ := ∑' c, ψ c * ψ (move d c)

lemma hop_sum (d) : hop ψ d = ∑ c ∈ ψ.support, ψ c * ψ (move d c) :=
  tsum_eq_sum fun c hc => by simp [Finsupp.notMem_support_iff.1 hc]

lemma move_neg (d c) : move (-d) (move d c) = c := by
  refine Prod.ext (by simp [move]) (funext fun z => ?_)
  --> z : Site  ⊢ (move (-d) (move d c)).2 z = c.2 z
  simp [move, Equiv.swap_comm (c.1 + d)]

def moveEquiv (d : Site) : Configuration ≃ Configuration :=
  ⟨move d, move (-d), move_neg d, fun c => by simpa using move_neg (-d) c⟩

lemma hop_neg (d) : hop ψ (-d) = hop ψ d := by
  rw [hop, ← (moveEquiv d).tsum_eq]
  --> ⊢ ∑' (c : Configuration), ψ ((moveEquiv d) c) * ψ (move (-d) ((moveEquiv d) c)) = hop ψ d
  exact tsum_congr fun c => by simp [moveEquiv, move_neg, mul_comm]

lemma hop_zero : hop ψ 0 = normSquared ψ := by simp [hop_sum, normSquared, move, sq]

lemma hop_le (d) : |hop ψ d| ≤ normSquared ψ := by
  have s : HasSum (fun c => ψ c ^ 2) (normSquared ψ) := hasSum_sum_of_ne_finset_zero (by simp)
  have t : HasSum (fun c => ψ (move d c) ^ 2) (normSquared ψ) := (moveEquiv d).hasSum_iff.2 s
  have u : HasSum (fun c => ψ c * ψ (move d c)) (hop ψ d) := by
    rw [hop_sum]; /-> ⊢ HasSum (fun c => ψ c * ψ (move d c)) (∑ c ∈ ψ.support, ψ c * ψ (move d c)) -/ exact hasSum_sum_of_ne_finset_zero (by simp +contextual)
  have h1 := hasSum_le (fun c => by nlinarith [sq_nonneg (ψ c - ψ (move d c))]) (u.mul_left 2) (s.add t)
  --> h1 : 2 * hop ψ d ≤ normSquared ψ + normSquared ψ
  have h2 := hasSum_le (fun c => by nlinarith [sq_nonneg (ψ c + ψ (move d c))]) (u.mul_left (-2)) (s.add t)
  --> h2 : -2 * hop ψ d ≤ normSquared ψ + normSquared ψ
  rw [abs_le]; /-> ⊢ -normSquared ψ ≤ hop ψ d ∧ hop ψ d ≤ normSquared ψ -/ constructor <;> linarith

lemma energy_eq : energy ψ = 2 * (hop ψ (1, 0) + hop ψ (0, 1) + thirdHopping * hop ψ (1, 1)) := by
  simp only [hop_sum, energy, mul_sum, ← sum_add_distrib]
  --> ⊢ ∑ c ∈ ψ.support, 2 * ψ c * (ψ (move (1, 0) c) + ψ (move (0, 1) c) + thirdHopping * ψ (move (1, 1) c)) = ∑ i ∈ ψ.support, 2 * (ψ i * ψ (move (1, 0) i) + ψ i * ψ (move (0, 1) i) + thirdHopping * (ψ i * ψ (move (1, 1) i)))
  exact sum_congr rfl fun c _ => by ring

def hops (d : Site) : ℝ := ∑ g : Turn, hop ψ (turn g d)

lemma hops_energy : 4 * hops ψ (1, 0) + 2 * thirdHopping * hops ψ (1, 1) = Numerics.turns * energy ψ := by
  have a := hop_neg ψ (1, 0)
  --> a : hop ψ (-(1, 0)) = hop ψ (1, 0)
  have b := hop_neg ψ (0, 1)
  --> b : hop ψ (-(0, 1)) = hop ψ (0, 1)
  have c := hop_neg ψ (1, 1)
  --> c : hop ψ (-(1, 1)) = hop ψ (1, 1)
  have e : ∀ d, hops ψ d = ∑ g ∈ range Numerics.turns, hop ψ (applyMatrix (turnMatrix g) d) := fun d => by
    --> d : Site  ⊢ hops ψ d = ∑ g ∈ range Numerics.turns, hop ψ (applyMatrix (turnMatrix g) d)
    rw [sum_range]; /-> ⊢ hops ψ d = ∑ i, hop ψ (applyMatrix (turnMatrix ↑i) d) -/ rfl
  simp only [Prod.neg_mk, neg_zero] at a b c
  --> c : hop ψ (-1, -1) = hop ψ (1, 1);  a : hop ψ (-1, 0) = hop ψ (1, 0)
  --> b : hop ψ (0, -1) = hop ψ (0, 1)
  norm_num [e, energy_eq, Numerics.turns, sum_range_succ, applyMatrix, turnMatrix, Numerics.turnEntry, a, b, c, thirdHopping]
  ring

lemma hops_le (d) : |hops ψ d| ≤ Numerics.turns * normSquared ψ :=
  (abs_sum_le_sum_abs _ _).trans ((sum_le_sum fun g _ => hop_le ψ _).trans (by simp))

open Classical in
lemma moment_hop (f f' : Frame) (d : Site) (h : ∀ z, f' z = Equiv.swap (f Numerics.n) (f Numerics.n + d) (f z)) :
    moment ψ f f' (fun η η' => if η = η' then 1 else 0) = hops ψ d := by
  have inj : Function.Injective fun w : Motion × Spins => (w.1, w.2, w.2) := by
    rintro ⟨a, b⟩ ⟨a', b'⟩ h; /-> a : Motion;  b : Spins;  a' : Motion;  b' : Spins;  h : (fun w => (w.1, w.2, w.2)) (a, b) = (fun w => (w.1, w.2, w.2)) (a', b')  ⊢ (a, b) = (a', b') -/ simp_all
  have key : ∀ i η, config f' i η = move (turn i.1 d) (config f i η) := fun i η => by
    --> i : Motion;  η : Spins  ⊢ config f' i η = move ((turn i.1) d) (config f i η)
    have e : motion i (f Numerics.n) + turn i.1 d = motion i (f Numerics.n + d) := by
      simp [motion_apply, add_right_comm]
    refine config_eq.2 ⟨by simp [h, move, config_fst, e], fun z => ?_⟩
    --> z : ℕ  ⊢ η z = (move ((turn i.1) d) (config f i η)).2 ((motion i) (f' z))
    simp [move, config_fst, e, (motion i).injective.swap_apply, h, config_snd]
  rw [moment_apply, ← inj.tsum_eq]
  --> ⊢ ∑' (c : Motion × Spins), summand ψ f f' (fun η η' => if η = η' then 1 else 0) (c.1, c.2, c.2) = hops ψ d
  · trans ∑' w, (fun v : Turn × Configuration => ψ v.2 * ψ (move (turn v.1 d) v.2)) (chart f w)
    --> ⊢ … = ∑' (w : Motion × Spins), (fun v => ψ v.2 * ψ (move ((turn v.1) d) v.2)) ((chart f) w)
    · exact tsum_congr fun w => by simp [summand, key, chart]
    --> ⊢ ∑' (w : Motion × Spins), (fun v => ψ v.2 * ψ (move ((turn v.1) d) v.2)) ((chart f) w) = hops ψ d
    rw [(chart f).tsum_eq (fun v : Turn × Configuration => ψ v.2 * ψ (move (turn v.1 d) v.2)),
      tsum_eq_sum (s := univ ×ˢ ψ.support) (by simp +contextual), sum_product]
    --> ⊢ ∑ x, ∑ y ∈ ψ.support, ψ (x, y).2 * ψ (move ((turn (x, y).1) d) (x, y).2) = hops ψ d
    simp only [hops, hop_sum]
  --> ⊢ Function.support (summand ψ f f' fun η η' => if η = η' then 1 else 0) ⊆ Set.range fun w => (w.1, w.2, w.2)
  · rintro ⟨i, η, η'⟩ hw
    --> i : Motion;  η η' : Spins
    --> hw : (i, η, η') ∈ Function.support (summand ψ f f' fun η η' => if η = η' then 1 else 0)
    --> ⊢ (i, η, η') ∈ Set.range fun w => (w.1, w.2, w.2)
    by_cases e : η = η'
    --> e : η = η'
    · exact ⟨(i, η), by simp [e]⟩
    --> e : ¬η = η'
    · simp [summand, e] at hw

/-! ## Words -/

open Numerics (N n words digit)

lemma N_eq : N = spinStates := rfl

def encode (m : ℕ) (f : ℕ → ℕ) : ℕ := ∑ i ∈ range m, f i * N ^ i

lemma encode_congr {m f g} (h : ∀ i < m, f i = g i) : encode m f = encode m g :=
  sum_congr rfl fun i hi => by rw [h i (mem_range.1 hi)]

lemma encode_spec {m f} (h : ∀ i, f i < N) : encode m f < N ^ m ∧ ∀ i < m, digit (encode m f) i = f i := by
  let g : Fin m → Fin N := fun i => ⟨f i, h i⟩
  have e : encode m f = finFunctionFinEquiv g := by rw [finFunctionFinEquiv_apply, encode, sum_range]
  rw [e]
  --> ⊢ ↑(finFunctionFinEquiv g) < N ^ m ∧ ∀ i < m, digit (↑(finFunctionFinEquiv g)) i = f i
  exact ⟨Fin.is_lt _, fun i hi => congrArg (fun k => (k ⟨i, hi⟩ : ℕ)) (finFunctionFinEquiv.symm_apply_apply g)⟩

lemma encode_digit {s} (h : s < words) : encode n (digit s) = s := by
  rw [encode, sum_range]
  --> ⊢ ∑ i, digit s ↑i * N ^ ↑i = s
  exact congrArg Fin.val (finFunctionFinEquiv.apply_symm_apply (⟨s, h⟩ : Fin (N ^ n)))

def code (η : Spins) : ℕ := encode n fun i => η i

lemma code_lt (η) : code η < words := (encode_spec fun i => (η i).2).1
lemma digit_code (η : Spins) {i} (h : i < n) : digit (code η) i = η i := (encode_spec fun i => (η i).2).2 i h

def glue (s : ℕ) (ζ : Spins) : Spins := fun z =>
  if z < n then ⟨digit s z, Nat.mod_lt _ (by decide)⟩ else ζ (z - n)

lemma code_glue {s} (h : s < words) (ζ) : code (glue s ζ) = s :=
  (encode_congr fun i hi => by simp [glue, hi]).trans (encode_digit h)

open Classical in
def coreKernel (Z : ℕ → ℕ → ℝ) : Kernel := fun η η' =>
  if ∀ z, n ≤ z → η z = η' z then Z (code η) (code η') else 0

def amp (f : Frame) (w : Motion × Spins) (s : ℕ) : ℝ := ψ (config f w.1 (glue s w.2))

lemma moment_core (f f' : Frame) (Z : ℕ → ℕ → ℝ) :
    HasSum (fun w => ∑ s ∈ range words, ∑ t ∈ range words, amp ψ f w s * Z s t * amp ψ f' w t)
      (moment ψ f f' (coreKernel Z)) := by
  have e : coreKernel Z = ∑ s ∈ range words, ∑ t ∈ range words,
      coreKernel fun s' t' => if t' = t then if s' = s then Z s t else 0 else 0 := by
    ext η η'
    --> η η' : Spins  ⊢ coreKernel Z η η' = (∑ s ∈ range words, …) η η'
    simp only [Finset.sum_apply, coreKernel]
    --> ⊢ (if ∀ (z : ℕ), n ≤ z → η z = η' z then Z (code η) (code η') else 0) = ∑ c ∈ range words, ∑ c_1 ∈ range words, if ∀ (z : ℕ), n ≤ z → η z = η' z then if code η' = c_1 then if code η = c then Z c c_1 else 0 else 0 else 0
    split_ifs <;> simp [code_lt]
  rw [e]
  --> ⊢ HasSum … ((moment ψ f f') (∑ s ∈ range words, ∑ t ∈ range words, coreKernel fun s' t' => if t' = t then if s' = s then Z s t else 0 else 0))
  simp only [map_sum]
  --> ⊢ HasSum … (∑ x ∈ range words, ∑ x_1 ∈ range words, (moment ψ f f') (coreKernel fun s' t' => if t' = x_1 then if s' = x then Z x x_1 else 0 else 0))
  refine hasSum_sum fun s hs => hasSum_sum fun t ht => ?_
  --> s : ℕ;  hs : s ∈ range words;  t : ℕ;  ht : t ∈ range words
  --> ⊢ HasSum (fun w => amp ψ f w s * Z s t * amp ψ f' w t) ((moment ψ f f') (coreKernel fun s' t' => if t' = t then if s' = s then Z s t else 0 else 0))
  have inj : Function.Injective fun w : Motion × Spins => (w.1, glue s w.2, glue t w.2) := by
    rintro ⟨a, b⟩ ⟨a', b'⟩ h
    --> a : Motion;  b : Spins;  a' : Motion;  b' : Spins
    --> h : (fun w => (w.1, glue s w.2, glue t w.2)) (a, b) = (fun w => (w.1, glue s w.2, glue t w.2)) (a', b')
    --> ⊢ (a, b) = (a', b')
    simp only [Prod.mk.injEq] at h ⊢
    --> h : a = a' ∧ glue s b = glue s b' ∧ glue t b = glue t b'  ⊢ a = a' ∧ b = b'
    exact ⟨h.1, funext fun z => by simpa [glue] using congrFun h.2.1 (z + n)⟩
  rw [moment_apply]
  --> ⊢ HasSum … (∑' (w : Motion × Spins × Spins), summand ψ f f' … w)
  convert (inj.hasSum_iff ?_).2 (summable ψ f f' _).hasSum using 2 with w
  --> w : Motion × Spins
  --> ⊢ amp ψ f w s * Z s t * amp ψ f' w t = (summand ψ f f' … ∘ fun w => (w.1, glue s w.2, glue t w.2)) w
  · have : ∀ z, n ≤ z → glue s w.2 z = glue t w.2 z := fun z hz => by simp [glue, not_lt.2 hz]
    simp only [Function.comp, summand, coreKernel, if_pos this, code_glue (mem_range.1 hs), code_glue (mem_range.1 ht), amp, if_true]
    --> ⊢ ψ (config f w.1 (glue s w.2)) * Z s t * ψ (config f' w.1 (glue t w.2)) = Z s t * (ψ (config f w.1 (glue s w.2)) * ψ (config f' w.1 (glue t w.2)))
    ring
  --> ⊢ ∀ x ∉ Set.range fun w => (w.1, glue s w.2, glue t w.2), summand ψ f f' … x = 0
  · rintro ⟨i, η, η'⟩ hw
    --> i : Motion;  η η' : Spins;  hw : (i, η, η') ∉ Set.range fun w => (w.1, glue s w.2, glue t w.2)
    --> ⊢ summand ψ f f' (coreKernel fun s' t' => if t' = t then if s' = s then Z s t else 0 else 0) (i, η, η') = 0
    simp only [summand, coreKernel]
    --> ⊢ (if ∀ (z : ℕ), n ≤ z → η z = η' z then if code η' = t then if code η = s then Z s t else 0 else 0 else 0) * (ψ (config f i η) * ψ (config f' i η')) = 0
    split_ifs with h1 h2 h3 <;> try exact zero_mul _
    --> h1 : ∀ (z : ℕ), n ≤ z → η z = η' z;  h2 : code η' = t;  h3 : code η = s
    --> ⊢ Z s t * (ψ (config f i η) * ψ (config f' i η')) = 0
    refine absurd ⟨(i, fun z => η (z + n)), ?_⟩ hw
    --> ⊢ (fun w => (w.1, glue s w.2, glue t w.2)) (i, fun z => η (z + n)) = (i, η, η')
    subst h2 h3
    --> ht : code η' ∈ range words;  hs : code η ∈ range words
    --> inj : Function.Injective fun w => (w.1, glue (code η) w.2, glue (code η') w.2)
    --> hw : (i, η, η') ∉ Set.range fun w => (w.1, glue (code η) w.2, glue (code η') w.2)
    --> ⊢ (fun w => (w.1, glue (code η) w.2, glue (code η') w.2)) (i, fun z => η (z + n)) = (i, η, η')
    refine Prod.ext rfl (Prod.ext (funext fun z => ?_) (funext fun z => ?_)) <;> simp only [glue] <;> split_ifs with hz
    --> z : ℕ;  hz : z < n  ⊢ ⟨digit (code η) z, ⋯⟩ = η z
    · exact Fin.ext (digit_code _ hz)
    --> z : ℕ;  hz : ¬z < n  ⊢ η (z - n + n) = η z
    · rw [Nat.sub_add_cancel (not_lt.1 hz)]
    --> z : ℕ;  hz : z < n  ⊢ ⟨digit (code η') z, ⋯⟩ = η' z
    · exact Fin.ext (digit_code _ hz)
    --> z : ℕ;  hz : ¬z < n  ⊢ η (z - n + n) = η' z
    · rw [Nat.sub_add_cancel (not_lt.1 hz), h1 z (not_lt.1 hz)]

end Lower
end

/-! ## The links cancel, and leave the Hamiltonian minus the bound -/

open Finset

noncomputable section
namespace Lower
open Numerics

lemma of_test {p : Prop} [Decidable p] (h : (if p then 1 else 0 : ℕ) = 1) : p := by
  by_contra hp; simp [hp] at h

def Y (l s t : ℕ) : ℝ := multiplier l s t - (zero : ℝ)
def T (j s t : ℕ) : ℝ :=
  if rest s (termLeft j) = rest t (termRight j) then Y (termLink j) (kept s (termLeft j)) (kept t (termRight j)) else 0
def weight (j : ℕ) : ℝ := (if termSign j = 0 then 1 else -1) * termWeight j

/-- A block of the certificate. -/
def Z (a b d s t : ℕ) : ℝ :=
  ∑ j ∈ range (termCount a b d), weight (termStart a b d + j) * T (termStart a b d + j) s t

lemma exists_enumeration (H : Facts) : ∃ e : Frame, ∀ p < sites, e p = ((siteX p : ℤ), (siteY p : ℤ)) := by
  suffices ∀ m ≤ sites, ∃ e : Frame, ∀ p < m, e p = ((siteX p : ℤ), (siteY p : ℤ)) from this _ le_rfl
  --> ⊢ ∀ m ≤ sites, ∃ e, ∀ p < m, e p = (↑(siteX p), ↑(siteY p))
  intro m
  --> m : ℕ  ⊢ m ≤ sites → ∃ e, ∀ p < m, e p = (↑(siteX p), ↑(siteY p))
  induction m with
  --> ⊢ 0 ≤ sites → ∃ e, ∀ p < 0, e p = (↑(siteX p), ↑(siteY p))
  | zero => exact fun _ => ⟨(Denumerable.eqv Site).symm, by simp⟩
  | succ m ih =>
    --> ih : m ≤ sites → ∃ e, ∀ p < m, e p = (↑(siteX p), ↑(siteY p))
    --> ⊢ m + 1 ≤ sites → ∃ e, ∀ p < m + 1, e p = (↑(siteX p), ↑(siteY p))
    intro hm
    --> hm : m + 1 ≤ sites
    obtain ⟨e, he⟩ := ih (by omega)
    --> e : Frame;  he : ∀ p < m, e p = (↑(siteX p), ↑(siteY p))
    refine ⟨e.trans (Equiv.swap (e m) (siteX m, siteY m)), fun p hp => ?_⟩
    --> p : ℕ;  hp : p < m + 1
    --> ⊢ (Equiv.trans e (Equiv.swap (e m) (↑(siteX m), ↑(siteY m)))) p = (↑(siteX p), ↑(siteY p))
    rcases Nat.lt_succ_iff_lt_or_eq.1 hp with hp | rfl
    --> hp : p < m
    · rw [Equiv.trans_apply, Equiv.swap_apply_of_ne_of_ne (e.injective.ne hp.ne), he p hp]
      --> ⊢ e p ≠ (↑(siteX m), ↑(siteY m))
      rw [he p hp]
      --> ⊢ (↑(siteX p), ↑(siteY p)) ≠ (↑(siteX m), ↑(siteY m))
      intro h
      --> h : (↑(siteX p), ↑(siteY p)) = (↑(siteX m), ↑(siteY m))  ⊢ False
      simp only [Prod.mk.injEq, Nat.cast_inj] at h
      --> h : siteX p = siteX m ∧ siteY p = siteY m
      have := H.distinct p (by omega)
      --> this : siteAt (siteX p) (siteY p) = p
      rw [h.1, h.2, H.distinct m hm] at this
      --> this : m = p
      omega
    --> ih : p ≤ sites → ∃ e, ∀ p_1 < p, e p_1 = (↑(siteX p_1), ↑(siteY p_1));  hm : p + 1 ≤ sites
    --> he : ∀ p_1 < p, e p_1 = (↑(siteX p_1), ↑(siteY p_1));  hp : p < p + 1
    --> ⊢ (Equiv.trans e (Equiv.swap (e p) (↑(siteX p), ↑(siteY p)))) p = (↑(siteX p), ↑(siteY p))
    · simp

open Classical in
def perm (m : ℕ) (f g : ℕ → ℕ) : ℕ ≃ ℕ :=
  if h : ∀ i < m, f i < m ∧ g i < m ∧ g (f i) = i ∧ f (g i) = i then
    ⟨fun i => if i < m then f i else i, fun i => if i < m then g i else i,
      fun i => by by_cases hi : i < m <;> simp [hi, h], fun i => by by_cases hi : i < m <;> simp [hi, h]⟩
  else .refl _

lemma perm_high {m f g i} (hi : m ≤ i) : perm m f g i = i := by
  unfold perm; /-> ⊢ (if h : ∀ i < m, f i < m ∧ g i < m ∧ g (f i) = i ∧ f (g i) = i then { toFun := fun i => if i < m then f i else i, invFun := fun i => if i < m then g i else i, left_inv := ⋯, right_inv := ⋯ } else Equiv.refl ℕ) i = i -/ split_ifs <;> simp [not_lt.2 hi]

def orderPerm (h : ℕ) := perm n (order h) (unorder h)
def framePerm (f : ℕ) := perm window (frame f) (unframe f)
def placePerm (f h : ℕ) := (orderPerm h).trans (framePerm f)

lemma orderPerm_low (H : Facts) {h i} (hh : h < orderings) (hi : i < n) : orderPerm h i = order h i := by
  simp [orderPerm, perm, dif_pos (H.orders h hh), hi]

lemma placePerm_eq (H : Facts) {f h} (hf : f < orbits * copies) (hh : h < orderings) :
    place f h = placePerm f h ∧ unplace f h = (placePerm f h).symm := by
  simp only [placePerm, orderPerm, framePerm, perm, dif_pos (H.orders h hh), dif_pos (H.frames f hf)]
  exact ⟨rfl, rfl⟩

lemma placePerm_high (H : Facts) {p} (hp : window ≤ p) (f h) : placePerm f h p = p := by
  rw [placePerm, Equiv.trans_apply, orderPerm, perm_high (H.sizes.1.le.trans hp), framePerm, perm_high hp]

lemma placePerm_low (H : Facts) {p} (hp : p < window) (f h) : placePerm f h p < window := by
  by_contra c
  --> c : ¬(placePerm f h) p < window  ⊢ False
  rw [(placePerm f h).injective (placePerm_high H (not_lt.1 c) f h)] at c
  --> c : ¬p < window
  exact c hp

def opening (k : ℕ) (η : Spins) : ℕ := encode n fun i => if i < k then η i else 0

open Classical in
def linkKernel (l : ℕ) : Kernel := fun η η' =>
  if ∀ z, linkSize l ≤ z → η z = η' z then Y l (opening (linkSize l) η) (opening (linkSize l) η') else 0

lemma term_kernel (H : Facts) {j} (h1 : termLeft j < orderings) (h2 : termRight j < orderings)
    (k1 : opened (termLeft j) = linkSize (termLink j)) (k2 : opened (termRight j) = linkSize (termLink j)) (η η' : Spins) :
    linkKernel (termLink j) (η ∘ orderPerm (termLeft j)) (η' ∘ orderPerm (termRight j)) = coreKernel (T j) η η' := by
  have hk : linkSize (termLink j) ≤ n := k1 ▸ (H.splits _ (code_lt η) _ h1).1
  have d : ∀ (η : Spins), ∀ h < orderings, ∀ i < n, digit (code η) (order h i) = η (orderPerm h i) := fun η h hh i hi => by
    --> h : ℕ;  hh : h < orderings;  i : ℕ;  hi : i < n
    --> ⊢ digit (code η) (order h i) = ↑(η ((orderPerm h) i))
    rw [digit_code _ (H.orders h hh i hi).1, orderPerm_low H hh hi]
  have a : ∀ (η : Spins), ∀ h < orderings, kept (code η) h = opening (opened h) (η ∘ orderPerm h) :=
    fun η h hh => encode_congr fun i hi => by rw [d η h hh i hi]; /-> h : ℕ;  hh : h < orderings;  i : ℕ;  hi : i < n  ⊢ (if i < opened h then ↑(η ((orderPerm h) i)) else 0) = if i < opened h then ↑((η ∘ ⇑(orderPerm h)) i) else 0 -/ rfl
  have b : ∀ (η : Spins), ∀ h < orderings, rest (code η) h = encode n fun i => if i < opened h then 0 else η (orderPerm h i) :=
    fun η h hh => encode_congr fun i hi => by rw [d η h hh i hi]
  have c : ∀ (k) (η : Spins), ∀ i < n, digit (encode n fun i => if i < k then 0 else η i) i = if i < k then 0 else (η i : ℕ) :=
    fun k η => (encode_spec fun i => by split_ifs; exacts [by decide, (η i).2]).2
  simp only [linkKernel, coreKernel, T, a _ _ h1, a _ _ h2, b _ _ h1, b _ _ h2, k1, k2, ← ite_and]
  classical
  refine if_congr ⟨fun h => ⟨fun z hz => ?_, encode_congr fun i _ => ?_⟩, fun h z hz => ?_⟩ rfl rfl
  --> h : ∀ (z : ℕ), linkSize (termLink j) ≤ z → (η ∘ ⇑(orderPerm (termLeft j))) z = (η' ∘ ⇑(orderPerm (termRight j))) z
  --> z : ℕ;  hz : n ≤ z  ⊢ η z = η' z
  · simpa [orderPerm, perm_high hz] using h z (hk.trans hz)
  --> h : ∀ (z : ℕ), linkSize (termLink j) ≤ z → (η ∘ ⇑(orderPerm (termLeft j))) z = (η' ∘ ⇑(orderPerm (termRight j))) z
  --> i : ℕ;  x✝ : i < n
  --> ⊢ (if i < linkSize (termLink j) then 0 else ↑(η ((orderPerm (termLeft j)) i))) = if i < linkSize (termLink j) then 0 else ↑(η' ((orderPerm (termRight j)) i))
  · split_ifs with hi
    --> hi : i < linkSize (termLink j)  ⊢ 0 = 0
    exacts [rfl, congrArg Fin.val (h i (not_lt.1 hi))]
  --> h : (∀ (z : ℕ), n ≤ z → η z = η' z) ∧ (encode n fun i => if i < linkSize (termLink j) then 0 else ↑(η ((orderPerm (termLeft j)) i))) = encode n fun i => if i < linkSize (termLink j) then 0 else ↑(η' ((orderPerm (termRight j)) i))
  --> z : ℕ;  hz : linkSize (termLink j) ≤ z
  --> ⊢ (η ∘ ⇑(orderPerm (termLeft j))) z = (η' ∘ ⇑(orderPerm (termRight j))) z
  · by_cases hn : n ≤ z
    --> hn : n ≤ z
    · simpa [orderPerm, perm_high hn] using h.1 z hn
    --> hn : ¬n ≤ z
    · have := congrArg (digit · z) h.2
      --> this : digit (encode n fun i => if i < linkSize (termLink j) then 0 else ↑(η ((orderPerm (termLeft j)) i))) z = digit (encode n fun i => if i < linkSize (termLink j) then 0 else ↑(η' ((orderPerm (termRight j)) i))) z
      simp only [c _ _ z (not_le.1 hn), if_neg (not_lt.2 hz)] at this
      --> this : ↑(η ((orderPerm (termLeft j)) z)) = ↑(η' ((orderPerm (termRight j)) z))
      exact Fin.ext this

variable (ψ : Wavefunction) (e : Frame)

def linkPerm (s l : ℕ) := placePerm (linkFrame s l) (linkOrder s l)
def value (l : ℕ) : ℝ := moment ψ ((linkPerm 0 l).trans e) ((linkPerm 1 l).trans e) (linkKernel l)

lemma linkPerm_eq (H : Facts) {l} (hl : l < links) : linkPlace 0 l = linkPerm 0 l ∧ linkPlace 1 l = linkPerm 1 l ∧
    ∀ p, linkMove l p = linkPerm 1 l ((linkPerm 0 l).symm p) := by
  have a := placePerm_eq H (H.linkEnds l hl 0 (by omega)).1 (H.linkEnds l hl 0 (by omega)).2
  --> a : place (linkFrame 0 l) (linkOrder 0 l) = ⇑(placePerm (linkFrame 0 l) (linkOrder 0 l)) ∧ unplace (linkFrame 0 l) (linkOrder 0 l) = ⇑(placePerm (linkFrame 0 l) (linkOrder 0 l)).symm
  have b := placePerm_eq H (H.linkEnds l hl 1 (by omega)).1 (H.linkEnds l hl 1 (by omega)).2
  --> b : place (linkFrame 1 l) (linkOrder 1 l) = ⇑(placePerm (linkFrame 1 l) (linkOrder 1 l)) ∧ unplace (linkFrame 1 l) (linkOrder 1 l) = ⇑(placePerm (linkFrame 1 l) (linkOrder 1 l)).symm
  exact ⟨a.1, b.1, fun p => by rw [linkMove, linkPlace, a.2, b.1]; /-> p : ℕ  ⊢ (placePerm (linkFrame 1 l) (linkOrder 1 l)) ((placePerm (linkFrame 0 l) (linkOrder 0 l)).symm p) = … -/ rfl⟩

variable {e} (H : Facts) (he : ∀ p < sites, e p = ((siteX p : ℤ), (siteY p : ℤ)))
include H he

lemma same_value {l g f h f2 h2} (hl : l < links) (hf : f < orbits * copies) (hf2 : f2 < orbits * copies)
    (hh : h < orderings) (hh2 : h2 < orderings) (hk : linkSize l ≤ n) (hs : same l g f h f2 h2 = 1) :
    moment ψ ((placePerm f h).trans e) ((placePerm f2 h2).trans e) (linkKernel l) = value ψ e l := by
  obtain ⟨hg, s1, s2, s3, s4⟩ := of_test hs
  --> hg : g < turns;  s1 : moved g (place f h n) (linkPlace 0 l n) (place f h n) = linkPlace 0 l n
  --> s2 : ∀ i < linkSize l, moved g (place f h n) (linkPlace 0 l n) (place f h i) = linkPlace 0 l i
  --> s3 : ∀ p < window, linkMove l (moved g (place f h n) (linkPlace 0 l n) p) = moved g (place f h n) (linkPlace 0 l n) (place f2 h2 (unplace f h p))
  --> s4 : ∀ q < window, linkMove l q = q ∨ moved (turnBack g) (linkPlace 0 l n) (place f h n) q < window ∧ moved g (place f h n) (linkPlace 0 l n) (moved (turnBack g) (linkPlace 0 l n) (place f h n) q) = q
  obtain ⟨hn, hw, -⟩ := H.sizes
  --> hn : n < window;  hw : window ≤ sites
  simp only [placePerm_eq H hf hh, placePerm_eq H hf2 hh2, linkPerm_eq H hl] at s1 s2 s3 s4
  --> s1 : moved g ((placePerm f h) n) ((linkPerm 0 l) n) ((placePerm f h) n) = (linkPerm 0 l) n
  --> s2 : ∀ i < linkSize l, moved g ((placePerm f h) n) ((linkPerm 0 l) n) ((placePerm f h) i) = (linkPerm 0 l) i
  --> s3 : ∀ p < window, (linkPerm 1 l) ((linkPerm 0 l).symm (moved g ((placePerm f h) n) ((linkPerm 0 l) n) p)) = moved g ((placePerm f h) n) ((linkPerm 0 l) n) ((placePerm f2 h2) ((placePerm f h).symm p))
  --> s4 : ∀ q < window, (linkPerm 1 l) ((linkPerm 0 l).symm q) = q ∨ moved (turnBack g) ((linkPerm 0 l) n) ((placePerm f h) n) q < window ∧ moved g ((placePerm f h) n) ((linkPerm 0 l) n) (moved (turnBack g) ((linkPerm 0 l) n) ((placePerm f h) n) q) = q
  have hx := placePerm_low H hn f h
  --> hx : (placePerm f h) n < window
  have hy : linkPerm 0 l n < window := placePerm_low H hn _ _
  generalize ex : placePerm f h n = x at s1 s2 s3 s4 hx
  --> x : ℕ;  ex : (placePerm f h) n = x;  s1 : moved g x ((linkPerm 0 l) n) x = (linkPerm 0 l) n
  --> s2 : ∀ i < linkSize l, moved g x ((linkPerm 0 l) n) ((placePerm f h) i) = (linkPerm 0 l) i
  --> s3 : ∀ p < window, (linkPerm 1 l) ((linkPerm 0 l).symm (moved g x ((linkPerm 0 l) n) p)) = moved g x ((linkPerm 0 l) n) …
  --> s4 : ∀ q < window, … ∨ moved (turnBack g) ((linkPerm 0 l) n) x q < window ∧ moved g x ((linkPerm 0 l) n) (moved (turnBack g) ((linkPerm 0 l) n) x q) = q
  --> hx : x < window
  generalize ey : linkPerm 0 l n = y at s1 s2 s3 s4 hy
  --> y : ℕ;  ey : (linkPerm 0 l) n = y;  s1 : moved g x y x = y
  --> s2 : ∀ i < linkSize l, moved g x y ((placePerm f h) i) = (linkPerm 0 l) i
  --> s3 : ∀ p < window, (linkPerm 1 l) ((linkPerm 0 l).symm (moved g x y p)) = moved g x y …
  --> s4 : ∀ q < window, … ∨ moved (turnBack g) y x q < window ∧ moved g x y (moved (turnBack g) y x q) = q
  --> hy : y < window
  let j : Motion := (⟨g, hg⟩, e y - turn ⟨g, hg⟩ (e x))
  let γ : ℕ ≃ ℕ := (e.trans (motion j)).trans e.symm
  have hγ : ∀ p < window, γ p = moved g x y p := fun p hp => by
    --> p : ℕ;  hp : p < window  ⊢ γ p = moved g x y p
    obtain ⟨m0, m1, m2⟩ := H.motions g hg x hx y hy p hp
    --> m0 : moved g x y p < sites
    --> m1 : ↑(siteX (moved g x y p)) - ↑(siteX y) = (↑(turnEntry g 0) - 1) * (↑(siteX p) - ↑(siteX x)) + (↑(turnEntry g 1) - 1) * (↑(siteY p) - ↑(siteY x))
    --> m2 : ↑(siteY (moved g x y p)) - ↑(siteY y) = (↑(turnEntry g 2) - 1) * (↑(siteX p) - ↑(siteX x)) + (↑(turnEntry g 3) - 1) * (↑(siteY p) - ↑(siteY x))
    refine e.symm_apply_eq.2 ?_
    --> ⊢ (Equiv.trans e (motion j)) p = e (moved g x y p)
    simp only [j, Equiv.trans_apply, motion_apply, turn_apply, he _ m0, he p (by omega), he x (by omega), he y (by omega), applyMatrix, turnMatrix]
    --> ⊢ ((↑(turnEntry g 0) - 1) * ↑(siteX p) + (↑(turnEntry g 1) - 1) * ↑(siteY p), (↑(turnEntry g 2) - 1) * ↑(siteX p) + (↑(turnEntry g 3) - 1) * ↑(siteY p)) + ((↑(siteX y), ↑(siteY y)) - ((↑(turnEntry g 0) - 1) * ↑(siteX x) + (↑(turnEntry g 1) - 1) * ↑(siteY x), (↑(turnEntry g 2) - 1) * ↑(siteX x) + (↑(turnEntry g 3) - 1) * ↑(siteY x))) = (↑(siteX (moved g x y p)), ↑(siteY (moved g x y p)))
    ext <;> apply Int.cast_injective (α := ℝ) <;> simp <;> linarith
  have conj : ∀ p, linkPerm 1 l ((linkPerm 0 l).symm (γ p)) = γ (placePerm f2 h2 ((placePerm f h).symm p)) := fun p => by
    --> p : ℕ  ⊢ (linkPerm 1 l) ((linkPerm 0 l).symm (γ p)) = γ ((placePerm f2 h2) ((placePerm f h).symm p))
    by_cases hp : p < window
    --> hp : p < window
    · have : (placePerm f h).symm p < window := by
        by_contra c
        --> c : ¬(placePerm f h).symm p < window  ⊢ False
        have := placePerm_high H (not_lt.1 c) f h
        --> this : (placePerm f h) ((placePerm f h).symm p) = (placePerm f h).symm p
        rw [Equiv.apply_symm_apply] at this
        --> this : p = (placePerm f h).symm p
        omega
      rw [hγ p hp, s3 p hp, hγ _ (placePerm_low H this _ _)]
    --> hp : ¬p < window
    · rw [(placePerm f h).symm_apply_eq.2 (placePerm_high H (not_lt.1 hp) _ _).symm, placePerm_high H (not_lt.1 hp)]
      --> ⊢ (linkPerm 1 l) ((linkPerm 0 l).symm (γ p)) = γ p
      by_cases hq : γ p < window
      --> hq : γ p < window
      · refine (s4 _ hq).resolve_right fun c => hp ?_
        --> c : moved (turnBack g) y x (γ p) < window ∧ moved g x y (moved (turnBack g) y x (γ p)) = γ p
        --> ⊢ p < window
        rw [← γ.injective ((hγ _ c.1).trans c.2)]
        --> ⊢ moved (turnBack g) y x (γ p) < window
        exact c.1
      --> hq : ¬γ p < window
      · rw [(linkPerm 0 l).symm_apply_eq.2 (placePerm_high H (not_lt.1 hq) _ _).symm]
        --> ⊢ (linkPerm 1 l) (γ p) = γ p
        exact placePerm_high H (not_lt.1 hq) _ _
  obtain ⟨E, hE⟩ := motion_mul j
  --> E : Motion ≃ Motion;  hE : ∀ (i : Motion) (p : Site), (motion (E i)) p = (motion i) ((motion j) p)
  let u : ℕ ≃ ℕ := ((placePerm f h).trans γ).trans (linkPerm 0 l).symm
  have un : u n = n := (linkPerm 0 l).symm_apply_eq.2 (by rw [Equiv.trans_apply, ex, hγ x hx, s1, ey])
  have uk : ∀ i < linkSize l, u i = i := fun i hi =>
    (linkPerm 0 l).symm_apply_eq.2 (by rw [Equiv.trans_apply, hγ _ (placePerm_low H (by omega) _ _), s2 i hi])
  symm
  --> ⊢ value ψ e l = (moment ψ ((placePerm f h).trans e) ((placePerm f2 h2).trans e)) (linkKernel l)
  refine moment_congr ψ E.symm u.symm u.symm (u.symm_apply_eq.2 un.symm) (u.symm_apply_eq.2 un.symm) (fun i z => ?_) (fun i z => ?_) fun η η' => ?_
  --> i : Motion;  z : ℕ
  --> ⊢ (motion (E.symm i)) (((linkPerm 0 l).trans e) z) = (motion i) (((placePerm f h).trans e) (u.symm z))
  · obtain ⟨i, rfl⟩ := E.surjective i
    --> ⊢ (motion (E.symm (E i))) (((linkPerm 0 l).trans e) z) = (motion (E i)) (((placePerm f h).trans e) (u.symm z))
    obtain ⟨z, rfl⟩ := u.surjective z
    --> ⊢ (motion (E.symm (E i))) (((linkPerm 0 l).trans e) (u z)) = (motion (E i)) (((placePerm f h).trans e) (u.symm (u z)))
    simp [hE, u, γ]
  --> i : Motion;  z : ℕ
  --> ⊢ (motion (E.symm i)) (((linkPerm 1 l).trans e) z) = (motion i) (((placePerm f2 h2).trans e) (u.symm z))
  · obtain ⟨i, rfl⟩ := E.surjective i
    --> ⊢ (motion (E.symm (E i))) (((linkPerm 1 l).trans e) z) = (motion (E i)) (((placePerm f2 h2).trans e) (u.symm z))
    obtain ⟨z, rfl⟩ := u.surjective z
    --> ⊢ (motion (E.symm (E i))) (((linkPerm 1 l).trans e) (u z)) = (motion (E i)) (((placePerm f2 h2).trans e) (u.symm (u z)))
    simp only [Equiv.symm_apply_apply]
    --> ⊢ (motion i) (((linkPerm 1 l).trans e) (u z)) = (motion (E i)) (((placePerm f2 h2).trans e) z)
    simp only [u, Equiv.trans_apply, conj]
    --> ⊢ (motion i) (e (γ ((placePerm f2 h2) ((placePerm f h).symm ((placePerm f h) z))))) = (motion (E i)) (e ((placePerm f2 h2) z))
    simp [hE, γ]
  --> η η' : Spins  ⊢ linkKernel l (η ∘ ⇑u.symm) (η' ∘ ⇑u.symm) = linkKernel l η η'
  · have o : ∀ η : Spins, opening (linkSize l) (η ∘ u.symm) = opening (linkSize l) η := fun η =>
      encode_congr fun i _ => by
        --> i : ℕ;  x✝ : i < n
        --> ⊢ (if i < linkSize l then ↑((η ∘ ⇑u.symm) i) else 0) = if i < linkSize l then ↑(η i) else 0
        split_ifs with hi
        --> hi : i < linkSize l  ⊢ ↑((η ∘ ⇑u.symm) i) = ↑(η i)
        exacts [by rw [Function.comp, u.symm_apply_eq.2 (uk i hi).symm], rfl]
    have big : ∀ z, linkSize l ≤ u z ↔ linkSize l ≤ z := fun z => by
      --> z : ℕ  ⊢ linkSize l ≤ u z ↔ linkSize l ≤ z
      have := uk z
      --> this : z < linkSize l → u z = z
      have := fun c => u.injective (uk (u z) c)
      --> this : u z < linkSize l → u z = z
      omega
    simp only [linkKernel, o]
    --> ⊢ (if ∀ (z : ℕ), linkSize l ≤ z → (η ∘ ⇑u.symm) z = (η' ∘ ⇑u.symm) z then Y l (opening (linkSize l) η) (opening (linkSize l) η') else 0) = if ∀ (z : ℕ), linkSize l ≤ z → η z = η' z then Y l (opening (linkSize l) η) (opening (linkSize l) η') else 0
    classical
    refine if_congr ?_ rfl rfl
    --> ⊢ (∀ (z : ℕ), linkSize l ≤ z → (η ∘ ⇑u.symm) z = (η' ∘ ⇑u.symm) z) ↔ ∀ (z : ℕ), linkSize l ≤ z → η z = η' z
    rw [← u.forall_congr_right]
    --> ⊢ (∀ (a : ℕ), linkSize l ≤ u a → (η ∘ ⇑u.symm) (u a) = (η' ∘ ⇑u.symm) (u a)) ↔ …
    simp only [big, Function.comp, Equiv.symm_apply_apply]

lemma term_value {j a g b h} (ha : a < orbits) (hg : g < copies) (hb : b < orbits) (hh : h < copies) (good : goodTerm j a g b h = 1) :
    moment ψ ((framePerm (a * copies + g)).trans e) ((framePerm (b * copies + h)).trans e) (coreKernel (T j)) =
      ∑ l ∈ range links, if termLink j = l then value ψ e l else 0 := by
  obtain ⟨hl, h1, h2, k1, k2, hs⟩ := of_test good
  --> hl : termLink j < links;  h1 : termLeft j < orderings;  h2 : termRight j < orderings
  --> k1 : opened (termLeft j) = linkSize (termLink j);  k2 : opened (termRight j) = linkSize (termLink j)
  --> hs : same (termLink j) (turnFrom (termTurn j) g) (a * copies + g) (termLeft j) (b * copies + h) (termRight j) = 1
  rw [sum_ite_eq, if_pos (mem_range.2 hl),
    ← same_value ψ H he hl (by nlinarith) (by nlinarith) h1 h2 (k1 ▸ (H.splits _ (code_lt 0) _ h1).1) hs]
  --> ⊢ … = (moment ψ ((placePerm (a * copies + g) (termLeft j)).trans e) ((placePerm (b * copies + h) (termRight j)).trans e)) (linkKernel (termLink j))
  exact (moment_congr ψ (.refl _) (orderPerm _) (orderPerm _) (perm_high le_rfl) (perm_high le_rfl)
    (fun _ _ => rfl) (fun _ _ => rfl) (term_kernel H h1 h2 k1 k2)).symm

lemma hop_value {l} (hl : l < links) (hs : isHop l = 1) :
    value ψ e l = Y l 0 0 * hops ψ ((min (kind l) 1 : ℕ), (kind l / 2 : ℕ)) := by
  classical
  obtain ⟨-, hk, hx, hy, hs⟩ := of_test hs
  --> hk : linkSize l = 0;  hx : siteX (linkPlace 1 l n) = siteX (linkPlace 0 l n) + min (kind l) 1
  --> hy : siteY (linkPlace 1 l n) = siteY (linkPlace 0 l n) + kind l / 2
  --> hs : ∀ i < window, linkPlace 1 l i = if linkPlace 0 l i = linkPlace 0 l n then linkPlace 1 l n else if linkPlace 0 l i = linkPlace 1 l n then linkPlace 0 l n else linkPlace 0 l i
  obtain ⟨hn, hw, -⟩ := H.sizes
  --> hn : n < window;  hw : window ≤ sites
  simp only [linkPerm_eq H hl] at hx hy hs
  --> hx : siteX ((linkPerm 1 l) n) = siteX ((linkPerm 0 l) n) + min (kind l) 1
  --> hy : siteY ((linkPerm 1 l) n) = siteY ((linkPerm 0 l) n) + kind l / 2
  --> hs : ∀ i < window, (linkPerm 1 l) i = if (linkPerm 0 l) i = (linkPerm 0 l) n then (linkPerm 1 l) n else if (linkPerm 0 l) i = (linkPerm 1 l) n then (linkPerm 0 l) n else (linkPerm 0 l) i
  have low : ∀ s, linkPerm s l n < window := fun s => placePerm_low H hn _ _
  rw [← moment_hop ψ ((linkPerm 0 l).trans e) ((linkPerm 1 l).trans e), ← smul_eq_mul, ← map_smul, value]
  --> ⊢ (moment ψ ((linkPerm 0 l).trans e) ((linkPerm 1 l).trans e)) (linkKernel l) = (moment ψ ((linkPerm 0 l).trans e) ((linkPerm 1 l).trans e)) (Y l 0 0 • fun η η' => if η = η' then 1 else 0)
  · congr 1
    --> ⊢ linkKernel l = Y l 0 0 • fun η η' => if η = η' then 1 else 0
    ext η η'
    --> η η' : Spins  ⊢ linkKernel l η η' = (Y l 0 0 • fun η η' => if η = η' then 1 else 0) η η'
    simp [linkKernel, hk, opening, encode, funext_iff]
  --> ⊢ ∀ (z : ℕ), ((linkPerm 1 l).trans e) z = (Equiv.swap (((linkPerm 0 l).trans e) n) (((linkPerm 0 l).trans e) n + (↑(min (kind l) 1), ↑(kind l / 2)))) (((linkPerm 0 l).trans e) z)
  · intro z
    --> z : ℕ
    have : e (linkPerm 0 l n) + (((min (kind l) 1 : ℕ) : ℤ), ((kind l / 2 : ℕ) : ℤ)) = e (linkPerm 1 l n) := by
      rw [he _ ((low 0).trans_le hw), he _ ((low 1).trans_le hw), hx, hy]; /-> ⊢ (↑(siteX ((linkPerm 0 l) n)), ↑(siteY ((linkPerm 0 l) n))) + (↑(min (kind l) 1), ↑(kind l / 2)) = (↑(siteX ((linkPerm 0 l) n) + min (kind l) 1), ↑(siteY ((linkPerm 0 l) n) + kind l / 2)) -/ rfl
    simp only [Equiv.trans_apply, this, e.injective.swap_apply]
    --> ⊢ e ((linkPerm 1 l) z) = e ((Equiv.swap ((linkPerm 0 l) n) ((linkPerm 1 l) n)) ((linkPerm 0 l) z))
    congr 1
    --> ⊢ (linkPerm 1 l) z = (Equiv.swap ((linkPerm 0 l) n) ((linkPerm 1 l) n)) ((linkPerm 0 l) z)
    by_cases hz : z < window
    --> hz : z < window
    · rw [hs z hz, Equiv.swap_apply_def]
    --> hz : ¬z < window
    · have high : ∀ s, linkPerm s l z = z := fun s => placePerm_high H (not_lt.1 hz) _ _
      rw [high, high, Equiv.swap_apply_of_ne_of_ne (by have := low 0; omega) (by have := low 1; /-> this : (linkPerm 1 l) n < window  ⊢ z ≠ (linkPerm 1 l) n -/ omega)]

omit he in
theorem bound_of_positive (pos : ∀ x : ℕ → ℕ → ℕ → ℝ, 0 ≤ ∑ a ∈ range orbits, ∑ g ∈ range copies, ∑ b ∈ range orbits, ∑ h ∈ range copies,
      ∑ s ∈ range words, ∑ t ∈ range words, x a g s * Z a b (ratio g h) s t * x b h t) :
    (-coefficient 0 - |coefficient 1 - 4| - |coefficient 2 - 2 * thirdHopping|) * normSquared ψ ≤ energy ψ := by
  obtain ⟨e, he⟩ := exists_enumeration H
  --> e : Frame;  he : ∀ p < sites, e p = (↑(siteX p), ↑(siteY p))
  let F := fun a g => (framePerm (a * copies + g)).trans e
  have h0 : 0 ≤ ∑ a ∈ range orbits, ∑ g ∈ range copies, ∑ b ∈ range orbits, ∑ h ∈ range copies,
      moment ψ (F a g) (F b h) (coreKernel (Z a b (ratio g h))) :=
    (hasSum_sum fun a _ => hasSum_sum fun g _ => hasSum_sum fun b _ => hasSum_sum fun h _ => moment_core ψ _ _ _).nonneg
      fun w => pos fun a g => amp ψ (F a g) w
  let U := fun a b d => ∑ l ∈ range links,
    ((uses l 0 (termStart a b d) (termCount a b d) : ℝ) - uses l 1 (termStart a b d) (termCount a b d)) * value ψ e l
  have h1 : ∀ a < orbits, ∀ g < copies, ∀ b < orbits, ∀ h < copies,
      moment ψ (F a g) (F b h) (coreKernel (Z a b (ratio g h))) = U a b (ratio g h) := fun a ha g hg b hb h hh => by
    --> a : ℕ;  ha : a < orbits;  g : ℕ;  hg : g < copies;  b : ℕ;  hb : b < orbits;  h : ℕ;  hh : h < copies
    --> ⊢ (moment ψ (F a g) (F b h)) (coreKernel (Z a b (ratio g h))) = U a b (ratio g h)
    have : ∀ d, coreKernel (Z a b d) = ∑ j ∈ range (termCount a b d), weight (termStart a b d + j) • coreKernel (T (termStart a b d + j)) := fun d => by
      --> d : ℕ
      --> ⊢ coreKernel (Z a b d) = ∑ j ∈ range (termCount a b d), weight (termStart a b d + j) • coreKernel (T (termStart a b d + j))
      ext η η'
      --> η η' : Spins  ⊢ coreKernel (Z a b d) η η' = (∑ j ∈ range (termCount a b d), …) η η'
      simp only [Finset.sum_apply, Pi.smul_apply, coreKernel]
      --> ⊢ (if ∀ (z : ℕ), n ≤ z → η z = η' z then Z a b d (code η) (code η') else 0) = ∑ c ∈ range (termCount a b d), weight (termStart a b d + c) • if ∀ (z : ℕ), n ≤ z → η z = η' z then T (termStart a b d + c) (code η) (code η') else 0
      split_ifs <;> simp [Z]
    simp only [this, map_sum, map_smul, U, uses, Nat.cast_sum, ← sum_sub_distrib, sum_mul]
    rw [sum_comm]
    refine sum_congr rfl fun j hj => ?_
    --> j : ℕ;  hj : j ∈ range (termCount a b (ratio g h))  ⊢ (long)
    rw [term_value ψ H he ha hg hb hh (H.terms a ha g hg b hb h hh j (mem_range.1 hj)), smul_sum]
    refine sum_congr rfl fun l _ => ?_
    --> l : ℕ;  x✝ : l ∈ range links  ⊢ (long)
    unfold weight
    split_ifs <;> first | omega | simp
  have h2 : ∀ V : ℕ → ℝ, ∑ g ∈ range copies, ∑ h ∈ range copies, V (ratio g h) = copies * ∑ d ∈ range copies, V d := fun V => by
    --> V : ℕ → ℝ
    --> ⊢ ∑ g ∈ range copies, ∑ h ∈ range copies, V (ratio g h) = ↑copies * ∑ d ∈ range copies, V d
    trans ∑ d ∈ range copies, ((∑ g ∈ range copies, ∑ h ∈ range copies, if ratio g h = d then 1 else 0 : ℕ) : ℝ) * V d
    --> ⊢ … = ∑ d ∈ range copies, ↑(∑ g ∈ range copies, ∑ h ∈ range copies, if ratio g h = d then 1 else 0) * V d
    · simp only [Nat.cast_sum, sum_mul]
      --> ⊢ … = ∑ x ∈ range copies, ∑ x_1 ∈ range copies, ∑ i ∈ range copies, ↑(if ratio x_1 i = x then 1 else 0) * V x
      refine Eq.trans (sum_congr rfl fun g hg => Eq.trans (sum_congr rfl fun h hh => ?_) sum_comm) sum_comm
      --> g : ℕ;  hg : g ∈ range copies;  h : ℕ;  hh : h ∈ range copies
      --> ⊢ V (ratio g h) = ∑ y ∈ range copies, ↑(if ratio g h = y then 1 else 0) * V y
      simp [(H.ratios g (mem_range.1 hg) h (mem_range.1 hh)).1]
    --> ⊢ ∑ d ∈ range copies, ↑(∑ g ∈ range copies, ∑ h ∈ range copies, if ratio g h = d then 1 else 0) * V d = ↑copies * ∑ d ∈ range copies, V d
    · rw [mul_sum]
      --> ⊢ … = ∑ i ∈ range copies, ↑copies * V i
      exact sum_congr rfl fun d hd => by rw [H.ratioCounts d (mem_range.1 hd)]
  have h3 : 0 ≤ (copies : ℝ) * ∑ a ∈ range orbits, ∑ b ∈ range orbits, ∑ d ∈ range copies, U a b d := by
    refine h0.trans_eq ?_
    --> ⊢ ∑ a ∈ range orbits, ∑ g ∈ range copies, ∑ b ∈ range orbits, ∑ h ∈ range copies, (moment ψ (F a g) (F b h)) (coreKernel (Z a b (ratio g h))) = …
    rw [mul_sum]
    --> ⊢ … = ∑ i ∈ range orbits, ↑copies * ∑ b ∈ range orbits, ∑ d ∈ range copies, U i b d
    refine sum_congr rfl fun a ha => ?_
    --> a : ℕ;  ha : a ∈ range orbits  ⊢ … = ↑copies * ∑ b ∈ range orbits, ∑ d ∈ range copies, U a b d
    rw [mul_sum, sum_comm]
    --> ⊢ ∑ y ∈ range orbits, ∑ x ∈ range copies, ∑ h ∈ range copies, (moment ψ (F a x) (F y h)) (coreKernel (Z a y (ratio x h))) = ∑ i ∈ range orbits, ↑copies * ∑ d ∈ range copies, U a i d
    refine sum_congr rfl fun b hb => ?_
    --> b : ℕ;  hb : b ∈ range orbits
    --> ⊢ ∑ x ∈ range copies, ∑ h ∈ range copies, (moment ψ (F a x) (F b h)) (coreKernel (Z a b (ratio x h))) = ↑copies * ∑ d ∈ range copies, U a b d
    rw [← h2]
    --> ⊢ … = ∑ g ∈ range copies, ∑ h ∈ range copies, U a b (ratio g h)
    exact sum_congr rfl fun g hg => sum_congr rfl fun h hh => by apply h1 <;> rwa [← mem_range]
  have h4 : ∑ a ∈ range orbits, ∑ b ∈ range orbits, ∑ d ∈ range copies, U a b d =
      ∑ l ∈ range links, ((total l 0 : ℝ) - total l 1) * value ψ e l := by
    simp only [U, total, Nat.cast_sum, ← sum_sub_distrib, sum_mul, sum_comm (t := range links)]
  have h5 : 0 ≤ coefficient 0 * hops ψ (0, 0) + coefficient 1 * hops ψ (1, 0) + coefficient 2 * hops ψ (1, 1) := by
    simp only [coefficient, div_mul_eq_mul_div, ← add_div, sum_mul, ← sum_add_distrib]
    --> ⊢ 0 ≤ (∑ x ∈ range links, ((if x < specials ∧ kind x = 0 then (↑(total x 0) - ↑(total x 1)) * (↑(multiplier x 0 0) - ↑zero) else 0) * hops ψ (0, 0) + (if x < specials ∧ kind x = 1 then (↑(total x 0) - ↑(total x 1)) * (↑(multiplier x 0 0) - ↑zero) else 0) * hops ψ (1, 0) + (if x < specials ∧ kind x = 2 then (↑(total x 0) - ↑(total x 1)) * (↑(multiplier x 0 0) - ↑zero) else 0) * hops ψ (1, 1))) / 274877906944
    refine div_nonneg ((nonneg_of_mul_nonneg_right h3 (Nat.cast_pos.2 H.sizes.2.2)).trans_eq ?_) (by norm_num)
    --> ⊢ ∑ a ∈ range orbits, ∑ b ∈ range orbits, ∑ d ∈ range copies, U a b d = ∑ x ∈ range links, …
    refine h4.trans (sum_congr rfl fun l hl => ?_)
    --> l : ℕ;  hl : l ∈ range links
    --> ⊢ (↑(total l 0) - ↑(total l 1)) * value ψ e l = (if l < specials ∧ kind l = 0 then (↑(total l 0) - ↑(total l 1)) * (↑(multiplier l 0 0) - ↑zero) else 0) * hops ψ (0, 0) + (if l < specials ∧ kind l = 1 then (↑(total l 0) - ↑(total l 1)) * (↑(multiplier l 0 0) - ↑zero) else 0) * hops ψ (1, 0) + (if l < specials ∧ kind l = 2 then (↑(total l 0) - ↑(total l 1)) * (↑(multiplier l 0 0) - ↑zero) else 0) * hops ψ (1, 1)
    have hb := H.balance l (mem_range.1 hl)
    --> hb : if l < specials then isHop l = 1 else total l 0 = total l 1
    split_ifs at hb with hs
    --> hs : l < specials;  hb : isHop l = 1
    · have hk := (of_test hb).1
      --> hk : kind l < 3
      rw [hop_value ψ H he (mem_range.1 hl) hb]
      --> ⊢ (↑(total l 0) - ↑(total l 1)) * (Y l 0 0 * hops ψ (↑(min (kind l) 1), ↑(kind l / 2))) = …
      interval_cases kind l <;> simp [hs, Y, mul_assoc]
    --> hs : ¬l < specials;  hb : total l 0 = total l 1
    · simp [hs, hb]
  have h6 : hops ψ (0, 0) = turns * normSquared ψ := by simp [hops, Prod.mk_zero_zero, hop_zero]
  have h7 : ∀ c d, c * hops ψ d ≤ |c| * (turns * normSquared ψ) := fun c d =>
    (le_abs_self _).trans (by rw [abs_mul]; /-> c : ℝ;  d : Site  ⊢ |c| * |hops ψ d| ≤ |c| * (↑turns * normSquared ψ) -/ exact mul_le_mul_of_nonneg_left (hops_le ψ d) (abs_nonneg c))
  rw [h6] at h5
  --> h5 : 0 ≤ coefficient 0 * (↑turns * normSquared ψ) + coefficient 1 * hops ψ (1, 0) + coefficient 2 * hops ψ (1, 1)
  refine le_of_mul_le_mul_left ?_ (by norm_num [turns] : (0 : ℝ) < turns)
  --> ⊢ ↑turns * (… * normSquared ψ) ≤ ↑turns * energy ψ
  linarith [h7 (coefficient 1 - 4) (1, 0), h7 (coefficient 2 - 2 * thirdHopping) (1, 1), hops_energy ψ]

end Lower
end

/-! ## The certificate is positive

It commutes with the raising operators, so it is enough to check it on highest-weight vectors. -/

open Finset

noncomputable section
namespace Lower
open Numerics

def op (m a b : ℕ) (x : ℕ → ℝ) (s : ℕ) : ℝ := ∑ i ∈ range m, if digit s i = a then x (put s i b) else 0

lemma op_sum {ι} (S : Finset ι) (x : ι → ℕ → ℝ) (m a b s) : op m a b (fun s => ∑ j ∈ S, x j s) s = ∑ j ∈ S, op m a b (x j) s := by
  unfold op; rw [sum_comm]; /-> ⊢ (∑ i ∈ range m, if digit s i = a then (fun s => ∑ j ∈ S, x j s) (put s i b) else 0) = ∑ y ∈ range m, ∑ x_1 ∈ S, if digit s y = a then x x_1 (put s y b) else 0 -/ simp

lemma op_mul (c : ℝ) (x : ℕ → ℝ) (m a b s) : op m a b (fun s => c * x s) s = c * op m a b x s := by
  simp [op, mul_sum]

lemma op_add (x y : ℕ → ℝ) (m a b s) : op m a b (fun s => x s + y s) s = op m a b x s + op m a b y s := by
  simp only [op, ← sum_add_distrib, ite_add_ite, add_zero]

def Adjacent (a b : ℕ) : Prop := a < N ∧ b < N ∧ (b = a + 1 ∨ a = b + 1)

def Invariant (K : ℕ → ℕ → ℝ) : Prop := ∀ s < words, ∀ t < words, (charge s ≠ charge t → K s t = 0) ∧
  ∀ a b, Adjacent a b → op n a b (fun s => K s t) s = op n b a (fun t => K s t) t

lemma nonneg_of_eigen {α} (S : Finset α) (A : α → α → ℝ) (symm : ∀ i ∈ S, ∀ j ∈ S, A i j = A j i)
    (h : ∀ μ < 0, ∀ x : α → ℝ, (∀ i ∈ S, ∑ j ∈ S, A i j * x j = μ * x i) → ∀ i ∈ S, x i = 0) (x : α → ℝ) :
    0 ≤ ∑ i ∈ S, ∑ j ∈ S, x i * A i j * x j := by
  classical
  let M : Matrix S S ℝ := fun i j => A i j
  have hM : M.IsHermitian := by ext i j; /-> i j : ↥S  ⊢ M.conjTranspose i j = M i j -/ exact symm _ j.2 _ i.2
  have : M.PosSemidef := hM.posSemidef_iff_eigenvalues_nonneg.2 fun k => not_lt.1 fun hk => by
    --> k : ↥S;  hk : hM.eigenvalues k < 0 k  ⊢ False
    refine hM.eigenvectorBasis.orthonormal.ne_zero k ?_
    --> ⊢ hM.eigenvectorBasis k = 0
    ext i
    --> i : ↥S  ⊢ (hM.eigenvectorBasis k).ofLp i = WithLp.ofLp 0 i
    have := h _ hk (fun i => if hi : i ∈ S then hM.eigenvectorBasis k ⟨i, hi⟩ else 0) (fun i hi => by
      --> i : α;  hi : i ∈ S
      --> ⊢ (∑ j ∈ S, A i j * if hi : j ∈ S then (hM.eigenvectorBasis k).ofLp ⟨j, hi⟩ else 0) = hM.eigenvalues k * if hi : i ∈ S then (hM.eigenvectorBasis k).ofLp ⟨i, hi⟩ else 0
      rw [← sum_coe_sort]
      --> ⊢ (∑ i_1, A i ↑i_1 * if hi : ↑i_1 ∈ S then (hM.eigenvectorBasis k).ofLp ⟨↑i_1, hi⟩ else 0) = …
      simpa [hi, Matrix.mulVec, dotProduct] using congrFun (hM.mulVec_eigenvectorBasis k) ⟨i, hi⟩) i i.2
    --> this : (if hi : ↑i ∈ S then (hM.eigenvectorBasis k).ofLp ⟨↑i, hi⟩ else 0) = 0
    simpa using this
  have := this.dotProduct_mulVec_nonneg fun i => x i
  --> this : 0 ≤ (star fun i => x ↑i) ⬝ᵥ M.mulVec fun i => x ↑i
  simp only [← sum_coe_sort S]
  --> ⊢ 0 ≤ ∑ i, ∑ i_1, x ↑i * A ↑i ↑i_1 * x ↑i_1
  simpa only [Matrix.mulVec, dotProduct, mul_sum, star_trivial, mul_assoc] using this

lemma spanned {m d : ℕ} {C v : ℕ → ℕ → ℝ} {ε : ℝ} (hε : 0 < ε) (hv : ∀ i < m, ∀ J < d, ∑ j ∈ range m, C i j * v J j = 0)
    (hp : psd m fun i j => C i j + ∑ J ∈ range d, v J i * v J j - if i = j then ε else 0)
    {x : ℕ → ℝ} (hx : ∀ i < m, ∑ j ∈ range m, C i j * x j = 0) : ∃ c : ℕ → ℝ, ∀ j < m, x j = ∑ J ∈ range d, c J * v J j := by
  let V : Fin d → EuclideanSpace ℝ (Fin m) := fun J => WithLp.toLp 2 fun j => v J j
  obtain ⟨y, hy, z, hz, e⟩ := (Submodule.span ℝ (Set.range V)).exists_add_mem_mem_orthogonal (WithLp.toLp 2 fun j => x j)
  --> y : EuclideanSpace ℝ (Fin m);  hy : y ∈ Submodule.span ℝ (Set.range V);  z : EuclideanSpace ℝ (Fin m)
  --> hz : z ∈ (Submodule.span ℝ (Set.range V))ᗮ;  e : (WithLp.toLp 2 fun j => x ↑j) = y + z
  obtain ⟨c, rfl⟩ := (Submodule.mem_span_range_iff_exists_fun ℝ).1 hy
  --> c : Fin d → ℝ;  hy : ∑ i, c i • V i ∈ Submodule.span ℝ (Set.range V)
  --> e : (WithLp.toLp 2 fun j => x ↑j) = ∑ i, c i • V i + z
  let c' : ℕ → ℝ := fun J => if h : J < d then c ⟨J, h⟩ else 0
  let w : ℕ → ℝ := fun j => x j - ∑ J ∈ range d, c' J * v J j
  have hw : ∀ j : Fin m, w j = z j := fun j => by
    --> j : Fin m  ⊢ w ↑j = z.ofLp j
    have := congrArg (fun u => u j) e
    --> this : (WithLp.toLp 2 fun j => x ↑j).ofLp j = (∑ i, c i • V i + z).ofLp j
    simp [V] at this
    --> this : x ↑j = ∑ x, c x * v ↑x ↑j + z.ofLp j
    simp [w, sum_range, c', this]
  have h1 : ∀ J ∈ range d, ∑ j ∈ range m, v J j * w j = 0 := fun J hJ => by
    --> J : ℕ;  hJ : J ∈ range d  ⊢ ∑ j ∈ range m, v J j * w j = 0
    simpa [sum_range, hw, V, PiLp.inner_apply, mul_comm] using hz _ (Submodule.subset_span ⟨⟨J, mem_range.1 hJ⟩, rfl⟩)
  have h2 : ∀ i < m, ∑ j ∈ range m, C i j * w j = 0 := fun i hi => by
    --> i : ℕ;  hi : i < m  ⊢ ∑ j ∈ range m, C i j * w j = 0
    simp only [w, mul_sub, sum_sub_distrib, hx i hi, mul_sum]
    --> ⊢ 0 - ∑ x ∈ range m, ∑ i_1 ∈ range d, C i x * (c' i_1 * v i_1 x) = 0
    rw [sum_comm, sum_eq_zero, sub_zero]
    --> ⊢ ∀ x ∈ range d, ∑ x_1 ∈ range m, C i x_1 * (c' x * v x x_1) = 0
    intro J hJ
    --> J : ℕ;  hJ : J ∈ range d  ⊢ ∑ x ∈ range m, C i x * (c' J * v J x) = 0
    simp only [mul_left_comm _ (c' J), ← mul_sum, hv i hi J (mem_range.1 hJ), mul_zero]
  have h3 := hp w
  rw [sum_congr rfl (g := fun i => -(ε * w i ^ 2)) fun i hi => ?_] at h3
  --> h3 : 0 ≤ ∑ i ∈ range m, -(ε * w i ^ 2)
  · refine ⟨c', fun j hj => sub_eq_zero.1 ?_⟩
    --> j : ℕ;  hj : j < m  ⊢ x j - ∑ J ∈ range d, c' J * v J j = 0
    rw [sum_neg_distrib, neg_nonneg] at h3
    --> h3 : ∑ x ∈ range m, ε * w x ^ 2 ≤ 0
    have := (single_le_sum (f := fun i => ε * w i ^ 2) (fun i _ => by positivity) (mem_range.2 hj)).trans h3
    --> this : ε * w j ^ 2 ≤ 0
    exact (sq_nonpos_iff (w j)).1 (nonpos_of_mul_nonpos_right this hε)
  --> i : ℕ;  hi : i ∈ range m
  --> ⊢ ∑ j ∈ range m, w i * (fun i j => C i j + ∑ J ∈ range d, v J i * v J j - if i = j then ε else 0) i j * w j = -(ε * w i ^ 2)
  · simp only [mul_assoc (w i), ← mul_sum, sub_mul, add_mul, sum_sub_distrib, sum_add_distrib, h2 i (mem_range.1 hi), sum_mul]
    --> ⊢ w i * (0 + ∑ x ∈ range m, ∑ i_1 ∈ range d, v i_1 i * v i_1 x * w x - ∑ x ∈ range m, (if i = x then ε else 0) * w x) = -(ε * w i ^ 2)
    rw [sum_comm, sum_eq_zero fun J hJ => by simp only [mul_assoc, ← mul_sum, h1 J hJ, mul_zero]]
    --> ⊢ w i * (0 + 0 - ∑ x ∈ range m, (if i = x then ε else 0) * w x) = -(ε * w i ^ 2)
    simp [mem_range.1 hi]; /-> ⊢ w i * (ε * w i) = ε * w i ^ 2 -/ ring

lemma sum_range_mul (a b : ℕ) (f : ℕ → ℕ → ℝ) : ∑ x ∈ range (a * b), f (x / b) (x % b) = ∑ i ∈ range a, ∑ j ∈ range b, f i j := by
  simp only [sum_range]
  rw [← Fintype.sum_prod_type', ← finProdFinEquiv.symm.sum_comp]; rfl

lemma signed_cast {s x : ℕ} (h : x ≤ 2 * zero) : (signed s x : ℝ) = zero + (if s = 0 then 1 else -1) * (x - zero) := by
  unfold signed; /-> ⊢ ↑(if s = 0 then x else 2 * zero - x) = ↑zero + (if s = 0 then 1 else -1) * (↑x - ↑zero) -/ split_ifs <;> push_cast [h] <;> ring

lemma sub_cast {a b : ℕ} (h : 0 < a - b) : ((a - b : ℕ) : ℝ) = a - b := Nat.cast_sub (by omega)

/-- A block of the symmetrized certificate. -/
def S (a b d s t : ℕ) : ℝ := Z a b d s t + Z b a (opposite d) t s

variable (H : Facts)
include H

lemma put_iff {s t i a b} (hs : s < words) (ht : t < words) (hi : i < n) (ha : a < N) (hb : b < N) :
    digit s i = a ∧ put s i b = t ↔ digit t i = b ∧ put t i a = s := by
  constructor <;> rintro ⟨rfl, rfl⟩
  --> ha : digit s i < N;  ht : put s i b < words
  --> ⊢ digit (put s i b) i = b ∧ put (put s i b) i (digit s i) = s
  · exact ⟨(H.puts s hs i hi b hb).2.1, (H.puts s hs i hi b hb).2.2.1⟩
  --> hb : digit t i < N;  hs : put t i a < words
  --> ⊢ digit (put t i a) i = a ∧ put (put t i a) i (digit t i) = t
  · exact ⟨(H.puts t ht i hi a ha).2.1, (H.puts t ht i hi a ha).2.2.1⟩

lemma op_matrix {s b} (hs : s < words) (hb : b < N) (a x) :
    op n a b x s = ∑ t ∈ range words, (∑ i ∈ range n, if digit s i = a ∧ put s i b = t then 1 else 0) * x t := by
  simp only [sum_mul]
  --> ⊢ op n a b x s = ∑ x_1 ∈ range words, ∑ i ∈ range n, (if digit s i = a ∧ put s i b = x_1 then 1 else 0) * x x_1
  rw [sum_comm]
  --> ⊢ op n a b x s = ∑ y ∈ range n, ∑ x_1 ∈ range words, (if digit s y = a ∧ put s y b = x_1 then 1 else 0) * x x_1
  exact sum_congr rfl fun i hi => by simp [ite_and, (H.puts s hs i (mem_range.1 hi) b hb).1]

lemma op_adjoint {a b} (ha : a < N) (hb : b < N) (x y) :
    ∑ t ∈ range words, x t * op n b a y t = ∑ s ∈ range words, y s * op n a b x s := by
  rw [sum_congr rfl fun t ht => by rw [op_matrix H (mem_range.1 ht) ha, mul_sum], sum_comm]
  --> ⊢ ∑ y_1 ∈ range words, ∑ x_1 ∈ range words, x x_1 * ((∑ i ∈ range n, if digit x_1 i = b ∧ put x_1 i a = y_1 then 1 else 0) * y y_1) = …
  refine sum_congr rfl fun s hs => ?_
  --> s : ℕ;  hs : s ∈ range words
  --> ⊢ ∑ x_1 ∈ range words, x x_1 * ((∑ i ∈ range n, if digit x_1 i = b ∧ put x_1 i a = s then 1 else 0) * y s) = y s * op n a b x s
  rw [op_matrix H (mem_range.1 hs) hb, mul_sum]
  --> ⊢ … = ∑ i ∈ range words, y s * ((∑ i_1 ∈ range n, if digit s i_1 = a ∧ put s i_1 b = i then 1 else 0) * x i)
  refine sum_congr rfl fun t ht => ?_
  --> t : ℕ;  ht : t ∈ range words
  --> ⊢ x t * ((∑ i ∈ range n, if digit t i = b ∧ put t i a = s then 1 else 0) * y s) = y s * ((∑ i ∈ range n, if digit s i = a ∧ put s i b = t then 1 else 0) * x t)
  rw [sum_congr rfl fun i hi => if_congr (put_iff H (mem_range.1 ht) (mem_range.1 hs) (mem_range.1 hi) hb ha) rfl rfl]
  --> ⊢ x t * (… * y s) = y s * ((∑ i ∈ range n, if digit s i = a ∧ put s i b = t then 1 else 0) * x t)
  ring

lemma op_charge {m a b s c} {x : ℕ → ℝ} (hm : m ≤ n) (hs : s < words) (hb : b < N) (hx : ∀ t < words, charge t ≠ c → x t = 0)
    (h : c + worth a ≠ charge s + worth b) : op m a b x s = 0 :=
  sum_eq_zero fun i hi => ite_eq_right_iff.2 fun e => by
    --> ⊢ x (put s i b) = 0
    obtain ⟨p, -, -, q⟩ := H.puts s hs i ((mem_range.1 hi).trans_le hm) b hb
    --> p : put s i b < words;  q : charge (put s i b) + worth (digit s i) = charge s + worth b
    exact hx _ p (by subst e; /-> h : c + worth (digit s i) ≠ charge s + worth b  ⊢ charge (put s i b) ≠ c -/ omega)

lemma Y_commutes {l a b s t} (hl : l < links) (hk : linkSize l ≤ n) (hab : Adjacent a b) (hs : s < N ^ linkSize l) (ht : t < N ^ linkSize l) :
    op (linkSize l) a b (fun s => Y l s t) s = op (linkSize l) b a (fun t => Y l s t) t := by
  have le : N ^ linkSize l ≤ words := Nat.pow_le_pow_right (by decide) hk
  by_cases hc : charge t + worth a = charge s + worth b
  --> hc : charge t + worth a = charge s + worth b
  · have : invariant l a b s = 1 := by
      obtain ⟨_, _, rfl | rfl⟩ := hab
      --> left✝¹ : a < N;  hc : charge t + worth a = charge s + worth (a + 1);  left✝ : a + 1 < N
      --> ⊢ invariant l a (a + 1) s = 1
      exacts [(H.invariants l hl a (by omega) s hs).1, (H.invariants l hl b (by omega) s hs).2]
    obtain ⟨-, r1, r2⟩ := H.ranks _ (Nat.lt_succ_of_le hk) t ht
    --> r1 : rank t < count (linkSize l) (charge t);  r2 : word (charge t) (rank t) = t
    have := of_test this
    --> this : ∀ j < count (linkSize l) (charge s + worth b - worth a), commutes l a b s (word (charge s + worth b - worth a) j) = 1
    rw [show charge s + worth b - worth a = charge t by omega] at this
    --> this : ∀ j < count (linkSize l) (charge t), commutes l a b s (word (charge t) j) = 1
    have := congrArg (Nat.cast (R := ℝ)) (of_test (this _ r1))
    --> this : ↑(∑ i ∈ range (linkSize l), if digit s i = a then multiplier l (put s i b) (word (charge t) (rank t)) else zero) = ↑(∑ i ∈ range (linkSize l), if digit (word (charge t) (rank t)) i = b then multiplier l s (put (word (charge t) (rank t)) i a) else zero)
    have e : ∀ (p : Prop) [Decidable p] (x : ℕ), (if p then (x : ℝ) - zero else 0) = ((if p then x else zero : ℕ) : ℝ) - zero :=
      fun p _ x => by split_ifs <;> simp
    simp only [r2, Nat.cast_sum] at this
    --> this : ∑ x ∈ range (linkSize l), ↑(if digit s x = a then multiplier l (put s x b) t else zero) = ∑ x ∈ range (linkSize l), ↑(if digit t x = b then multiplier l s (put t x a) else zero)
    simp only [op, Y, e, sum_sub_distrib, this]
  --> hc : ¬charge t + worth a = charge s + worth b
  · rw [op_charge H hk (by omega) hab.2.1 (c := charge t) (fun u _ h => by simp [Y, multiplier, h]) hc,
      op_charge H hk (by omega) hab.1 (c := charge s) (fun u _ h => by simp [Y, multiplier, h.symm]) (Ne.symm hc)]

lemma T_invariant {j a g b h} (good : goodTerm j a g b h = 1) : Invariant (T j) := by
  obtain ⟨hl, h1, h2, k1, k2, -⟩ := of_test good
  --> hl : termLink j < links;  h1 : termLeft j < orderings;  h2 : termRight j < orderings
  --> k1 : opened (termLeft j) = linkSize (termLink j);  k2 : opened (termRight j) = linkSize (termLink j)
  intro s hs t ht
  --> s : ℕ;  hs : s < words;  t : ℕ;  ht : t < words
  --> ⊢ (charge s ≠ charge t → T j s t = 0) ∧ ∀ (a b : ℕ), Adjacent a b → op n a b (fun s => T j s t) s = op n b a (fun t => T j s t) t
  obtain ⟨hk, s1, s2, s3⟩ := H.splits s hs _ h1
  --> hk : opened (termLeft j) ≤ n;  s1 : kept s (termLeft j) < N ^ opened (termLeft j)
  --> s2 : rest s (termLeft j) < words
  --> s3 : charge s = charge (kept s (termLeft j)) + charge (rest s (termLeft j))
  obtain ⟨-, t1, t2, t3⟩ := H.splits t ht _ h2
  --> t1 : kept t (termRight j) < N ^ opened (termRight j);  t2 : rest t (termRight j) < words
  --> t3 : charge t = charge (kept t (termRight j)) + charge (rest t (termRight j))
  rw [k1] at hk s1; rw [k2] at t1
  --> hk : linkSize (termLink j) ≤ n;  s1 : kept s (termLeft j) < N ^ linkSize (termLink j)
  --> t1 : kept t (termRight j) < N ^ linkSize (termLink j)
  unfold T
  refine ⟨fun hc => ite_eq_right_iff.2 fun e => ?_, fun a b hab => ?_⟩
  --> hc : charge s ≠ charge t;  e : rest s (termLeft j) = rest t (termRight j)
  --> ⊢ Y (termLink j) (kept s (termLeft j)) (kept t (termRight j)) = 0
  · rw [Y, multiplier, if_neg (by rw [e] at s3; omega), sub_self]
  --> good : goodTerm j a✝ g b✝ h = 1;  hab : Adjacent a b
  --> ⊢ op n a b (fun s => if rest s (termLeft j) = rest t (termRight j) then Y (termLink j) (kept s (termLeft j)) (kept t (termRight j)) else 0) s = op n b a (fun t => if rest s (termLeft j) = rest t (termRight j) then Y (termLink j) (kept s (termLeft j)) (kept t (termRight j)) else 0) t
  have split : ∀ s < words, ∀ h < orderings, opened h = linkSize (termLink j) → ∀ a, ∀ b < N, ∀ F : ℕ → ℕ → ℝ,
      op n a b (fun s => F (kept s h) (rest s h)) s = op (linkSize (termLink j)) a b (fun u => F u (rest s h)) (kept s h) +
        ∑ i ∈ Ico (linkSize (termLink j)) n, if digit (rest s h) i = a then F (kept s h) (put (rest s h) i b) else 0 := by
    intro s hs h hh k a b hb F
    --> good : goodTerm j a✝¹ g b✝¹ h✝ = 1;  hs✝ : s✝ < words
    --> s1 : kept s✝ (termLeft j) < N ^ linkSize (termLink j);  s2 : rest s✝ (termLeft j) < words
    --> s3 : charge s✝ = charge (kept s✝ (termLeft j)) + charge (rest s✝ (termLeft j));  hab : Adjacent a✝ b✝
    --> hh : h < orderings;  k : opened h = linkSize (termLink j);  hb : b < N;  F : ℕ → ℕ → ℝ
    trans ∑ i ∈ range n, if digit s (order h i) = a then F (kept (put s (order h i) b) h) (rest (put s (order h i) b) h) else 0
    --> ⊢ … = ∑ i ∈ range n, if digit s (order h i) = a then F (kept (put s (order h i) b) h) (rest (put s (order h i) b) h) else 0
    · have o := H.orders h hh
      --> o : ∀ i < n, order h i < n ∧ unorder h i < n ∧ unorder h (order h i) = i ∧ order h (unorder h i) = i
      symm
      --> ⊢ (∑ i ∈ range n, …) = op n a b (fun s => F (kept s h) (rest s h)) s
      exact sum_nbij' (order h) (unorder h) (fun i hi => mem_range.2 (o i (mem_range.1 hi)).1) (fun i hi => mem_range.2 (o i (mem_range.1 hi)).2.1)
        (fun i hi => (o i (mem_range.1 hi)).2.2.1) (fun i hi => (o i (mem_range.1 hi)).2.2.2) fun _ _ => rfl
    --> ⊢ (∑ i ∈ range n, if digit s (order h i) = a then F (kept (put s (order h i) b) h) (rest (put s (order h i) b) h) else 0) = …
    rw [← sum_range_add_sum_Ico _ hk]
    --> ⊢ ((∑ k ∈ range (linkSize (termLink j)), if digit s (order h k) = a then F (kept (put s (order h k) b) h) (rest (put s (order h k) b) h) else 0) + ∑ k ∈ Ico (linkSize (termLink j)) n, if digit s (order h k) = a then F (kept (put s (order h k) b) h) (rest (put s (order h k) b) h) else 0) = …
    refine congrArg₂ (· + ·) ?_ ?_ <;> refine sum_congr rfl fun i hi => ?_
    --> i : ℕ;  hi : i ∈ range (linkSize (termLink j))
    --> ⊢ (if digit s (order h i) = a then F (kept (put s (order h i) b) h) (rest (put s (order h i) b) h) else 0) = if digit (kept s h) i = a then (fun u => F u (rest s h)) (put (kept s h) i b) else 0
    · have := H.splitPuts s hs h hh i ((mem_range.1 hi).trans_le hk) b hb
      --> this : if i < opened h then digit s (order h i) = digit (kept s h) i ∧ kept (put s (order h i) b) h = put (kept s h) i b ∧ rest (put s (order h i) b) h = rest s h else digit s (order h i) = digit (rest s h) i ∧ kept (put s (order h i) b) h = kept s h ∧ rest (put s (order h i) b) h = put (rest s h) i b
      rw [k, if_pos (mem_range.1 hi)] at this
      --> this : digit s (order h i) = digit (kept s h) i ∧ kept (put s (order h i) b) h = put (kept s h) i b ∧ rest (put s (order h i) b) h = rest s h
      simp only [this]
    --> i : ℕ;  hi : i ∈ Ico (linkSize (termLink j)) n
    --> ⊢ (if digit s (order h i) = a then F (kept (put s (order h i) b) h) (rest (put s (order h i) b) h) else 0) = …
    · have := H.splitPuts s hs h hh i (mem_Ico.1 hi).2 b hb
      --> this : if i < opened h then digit s (order h i) = digit (kept s h) i ∧ kept (put s (order h i) b) h = put (kept s h) i b ∧ rest (put s (order h i) b) h = rest s h else digit s (order h i) = digit (rest s h) i ∧ kept (put s (order h i) b) h = kept s h ∧ rest (put s (order h i) b) h = put (rest s h) i b
      rw [k, if_neg (not_lt.2 (mem_Ico.1 hi).1)] at this
      --> this : digit s (order h i) = digit (rest s h) i ∧ kept (put s (order h i) b) h = kept s h ∧ rest (put s (order h i) b) h = put (rest s h) i b
      simp only [this]
  have e1 := split s hs _ h1 k1 a b hab.2.1 fun u r => if r = rest t (termRight j) then Y (termLink j) u (kept t (termRight j)) else 0
  have e2 := split t ht _ h2 k2 b a hab.1 fun u r => if rest s (termLeft j) = r then Y (termLink j) (kept s (termLeft j)) u else 0
  beta_reduce at e1 e2
  rw [e1, e2]
  refine congrArg₂ (· + ·) ?_ ?_
  --> ⊢ op (linkSize (termLink j)) a b (fun u => if … then Y (termLink j) u (kept t (termRight j)) else 0) (kept s (termLeft j)) = op (linkSize (termLink j)) b a (fun u => if … then Y (termLink j) (kept s (termLeft j)) u else 0) (kept t (termRight j))
  · by_cases e : rest s (termLeft j) = rest t (termRight j)
    --> e : rest s (termLeft j) = rest t (termRight j)
    · simp only [if_pos e]; /-> ⊢ op (linkSize (termLink j)) a b (fun u => …) (kept s (termLeft j)) = op (linkSize (termLink j)) b a (fun u => …) (kept t (termRight j)) -/ exact Y_commutes H hl hk hab s1 t1
    --> e : ¬rest s (termLeft j) = rest t (termRight j)
    · simp [e, op]
  --> ⊢ (∑ i ∈ Ico (linkSize (termLink j)) n, if digit (rest s (termLeft j)) i = a then if put (rest s (termLeft j)) i b = rest t (termRight j) then … else 0 else 0) = ∑ i ∈ Ico (linkSize (termLink j)) n, if digit (rest t (termRight j)) i = b then if rest s (termLeft j) = put (rest t (termRight j)) i a then … else 0 else 0
  · refine sum_congr rfl fun i hi => ?_
    --> i : ℕ;  hi : i ∈ Ico (linkSize (termLink j)) n
    --> ⊢ (if digit (rest s (termLeft j)) i = a then … else 0) = …
    simp only [← ite_and]
    --> ⊢ (if digit (rest s (termLeft j)) i = a ∧ … then … else 0) = if digit (rest t (termRight j)) i = b ∧ … then … else 0
    exact if_congr (by rw [put_iff H s2 t2 (mem_Ico.1 hi).2 hab.1 hab.2.1, eq_comm (a := rest s _)]) rfl rfl

lemma S_invariant {a g b h} (ha : a < orbits) (hg : g < copies) (hb : b < orbits) (hh : h < copies) : Invariant (S a b (ratio g h)) := by
  have key : ∀ a < orbits, ∀ g < copies, ∀ b < orbits, ∀ h < copies, Invariant (Z a b (ratio g h)) := by
    intro a ha g hg b hb h hh s hs t ht
    --> ha✝ : a✝ < orbits;  hg✝ : g✝ < copies;  hb✝ : b✝ < orbits;  hh✝ : h✝ < copies;  s : ℕ;  hs : s < words
    --> t : ℕ;  ht : t < words
    --> ⊢ (charge s ≠ charge t → Z a b (ratio g h) s t = 0) ∧ ∀ (a_1 b_1 : ℕ), Adjacent a_1 b_1 → op n a_1 b_1 (fun s => Z a b (ratio g h) s t) s = op n b_1 a_1 (fun t => Z a b (ratio g h) s t) t
    have := fun j hj => T_invariant H (H.terms a ha g hg b hb h hh j (mem_range.1 hj)) s hs t ht
    --> this : ∀ j ∈ range (termCount a b (ratio g h)), (charge s ≠ charge t → T (termStart a b (ratio g h) + j) s t = 0) ∧ ∀ (a_1 b_1 : ℕ), Adjacent a_1 b_1 → op n a_1 b_1 (fun s => T (termStart a b (ratio g h) + j) s t) s = op n b_1 a_1 (fun t => T (termStart a b (ratio g h) + j) s t) t
    refine ⟨fun hc => sum_eq_zero fun j hj => by rw [(this j hj).1 hc, mul_zero], fun p q hpq => ?_⟩
    --> p q : ℕ;  hpq : Adjacent p q
    --> ⊢ op n p q (fun s => Z a b (ratio g h) s t) s = op n q p (fun t => Z a b (ratio g h) s t) t
    simp only [Z, op_sum, op_mul]
    --> ⊢ ∑ x ∈ range (termCount a b (ratio g h)), weight (termStart a b (ratio g h) + x) * op n p q (fun s => T (termStart a b (ratio g h) + x) s t) s = ∑ x ∈ range (termCount a b (ratio g h)), weight (termStart a b (ratio g h) + x) * op n q p (T (termStart a b (ratio g h) + x) s) t
    exact sum_congr rfl fun j hj => by rw [(this j hj).2 p q hpq]
  intro s hs t ht
  --> s : ℕ;  hs : s < words;  t : ℕ;  ht : t < words
  --> ⊢ (charge s ≠ charge t → S a b (ratio g h) s t = 0) ∧ ∀ (a_1 b_1 : ℕ), Adjacent a_1 b_1 → op n a_1 b_1 (fun s => S a b (ratio g h) s t) s = op n b_1 a_1 (fun t => S a b (ratio g h) s t) t
  have A := key a ha g hg b hb h hh s hs t ht
  --> A : (charge s ≠ charge t → Z a b (ratio g h) s t = 0) ∧ ∀ (a_1 b_1 : ℕ), Adjacent a_1 b_1 → op n a_1 b_1 (fun s => Z a b (ratio g h) s t) s = op n b_1 a_1 (fun t => Z a b (ratio g h) s t) t
  have B := key b hb h hh a ha g hg t ht s hs
  --> B : (charge t ≠ charge s → Z b a (ratio h g) t s = 0) ∧ ∀ (a_1 b_1 : ℕ), Adjacent a_1 b_1 → op n a_1 b_1 (fun s_1 => Z b a (ratio h g) s_1 s) t = op n b_1 a_1 (fun t_1 => Z b a (ratio h g) t t_1) s
  simp only [S, (H.ratios g hg h hh).2, op_add]
  --> ⊢ (charge s ≠ charge t → Z a b (ratio g h) s t + Z b a (ratio h g) t s = 0) ∧ ∀ (a_1 b_1 : ℕ), Adjacent a_1 b_1 → op n a_1 b_1 (fun s => Z a b (ratio g h) s t) s + op n a_1 b_1 (Z b a (ratio h g) t) s = op n b_1 a_1 (Z a b (ratio g h) s) t + op n b_1 a_1 (fun s_1 => Z b a (ratio h g) s_1 s) t
  exact ⟨fun hc => by rw [A.1 hc, B.1 hc.symm, add_zero], fun p q hpq => by rw [A.2 p q hpq, B.2 q p ⟨hpq.2.1, hpq.1, hpq.2.2.symm⟩]⟩

lemma sum_sector {c} (hc : c < charges) {f : ℕ → ℝ} (hf : ∀ s < words, charge s ≠ c → f s = 0) :
    ∑ s ∈ range words, f s = ∑ j ∈ range (count n c), f (word c j) := by
  have A := H.sectors c hc
  --> A : ∀ j < count n c, word c j < words ∧ charge (word c j) = c ∧ rank (word c j) = j
  refine (sum_of_injOn (word c) (fun i hi j hj e => ?_) (fun j hj => ?_) (fun s hs h => hf s (mem_range.1 hs) fun e => h ?_) fun _ _ => rfl).symm
  --> i : ℕ;  hi : i ∈ ↑(range (count n c));  j : ℕ;  hj : j ∈ ↑(range (count n c))
  --> e : word c i = word c j  ⊢ i = j
  · rw [← (A i (by simpa using hi)).2.2, e, (A j (by simpa using hj)).2.2]
  --> j : ℕ;  hj : j ∈ ↑(range (count n c))  ⊢ word c j ∈ ↑(range words)
  · simpa using (A j (by simpa using hj)).1
  --> s : ℕ;  hs : s ∈ range words;  h : s ∉ word c '' ↑(range (count n c));  e : charge s = c
  --> ⊢ s ∈ word c '' ↑(range (count n c))
  · have := (H.ranks n (by omega) s (mem_range.1 hs)).2
    --> this : rank s < count n (charge s) ∧ word (charge s) (rank s) = s
    exact ⟨rank s, by simpa [e] using this⟩

lemma highest_spanned {c} (hc : c < charges) {x : ℕ → ℝ} (hx : ∀ s < words, charge s ≠ c → x s = 0)
    (top : ∀ r, r + 1 < N → ∀ s < words, op n r (r + 1) x s = 0) :
    ∃ y : ℕ → ℝ, ∀ j < count n c, x (word c j) = ∑ J ∈ range (vectorCount c), y J * vector (vectorStart c + J) j := by
  refine spanned (C := fun i j => casimir (word c i) (word c j)) (by norm_num) (fun i hi => of_test (H.highest c hc i hi)) (H.complete c hc) fun i hi => ?_
  --> i : ℕ;  hi : i < count n c
  --> ⊢ ∑ j ∈ range (count n c), ↑(casimir (word c i) (word c j)) * x (word c j) = 0
  have hs := (H.sectors c hc i hi).1
  --> hs : word c i < words
  generalize word c i = s at hs
  --> s : ℕ;  hs : s < words  ⊢ ∑ j ∈ range (count n c), ↑(casimir s (word c j)) * x (word c j) = 0
  rw [← sum_sector H hc (f := fun t => casimir s t * x t) fun t ht h => by rw [hx t ht h, mul_zero]]
  --> ⊢ ∑ s_1 ∈ range words, ↑(casimir s s_1) * x s_1 = 0
  simp only [casimir, Nat.cast_sum, sum_mul]
  --> ⊢ ∑ x_1 ∈ range words, ∑ i ∈ range n, ↑(if 0 < digit s i then raising (digit s i - 1) (put s i (digit s i - 1)) x_1 else 0) * x x_1 = 0
  rw [sum_comm]
  --> ⊢ ∑ y ∈ range n, ∑ x_1 ∈ range words, ↑(if 0 < digit s y then raising (digit s y - 1) (put s y (digit s y - 1)) x_1 else 0) * x x_1 = 0
  refine sum_eq_zero fun i hi => ?_
  --> hi✝ : i✝ < count n c;  hi : i ∈ range n
  --> ⊢ ∑ x_1 ∈ range words, ↑(if 0 < digit s i then raising (digit s i - 1) (put s i (digit s i - 1)) x_1 else 0) * x x_1 = 0
  have : digit s i < N := Nat.mod_lt _ (by decide)
  split_ifs with h
  --> h : 0 < digit s i
  --> ⊢ ∑ x_1 ∈ range words, ↑(raising (digit s i - 1) (put s i (digit s i - 1)) x_1) * x x_1 = 0
  · have p := (H.puts s hs i (mem_range.1 hi) (digit s i - 1) (by omega)).1
    --> p : put s i (digit s i - 1) < words
    rw [← top (digit s i - 1) (by omega) _ p, op_matrix H p (by omega)]
    --> ⊢ … = ∑ t ∈ range words, (∑ i_1 ∈ range n, if digit (put s i (digit s i - 1)) i_1 = digit s i - 1 ∧ put (put s i (digit s i - 1)) i_1 (digit s i - 1 + 1) = t then 1 else 0) * x t
    simp only [raising, Nat.cast_sum, Nat.cast_ite, Nat.cast_one, Nat.cast_zero]
  --> h : ¬0 < digit s i  ⊢ ∑ x_1 ∈ range words, ↑0 * x x_1 = 0
  · simp

lemma onVectors_eq {c a b d I J} (hc : c < charges) (ha : a < orbits) (hb : b ≤ a) (hd : d < copies) (hI : I < vectorCount c) (hJ : J < vectorCount c) :
    (onVectors (pairAt a b d) (vectorStart c + J) I : ℝ) - zero = ∑ i ∈ range (count n c), vector (vectorStart c + I) i *
      ∑ j ∈ range (count n c), vector (vectorStart c + J) j * S a b d (word c i) (word c j) := by
  obtain ⟨hp, p0, p1, p2⟩ := H.pairList a ha b (by omega) d hd
  --> hp : pairAt a b d < pairs;  p0 : pairPart (pairAt a b d) 0 = a;  p1 : pairPart (pairAt a b d) 1 = b
  --> p2 : pairPart (pairAt a b d) 2 = d
  generalize pairAt a b d = p at *
  --> p : ℕ;  hp : p < pairs;  p0 : pairPart p 0 = a;  p1 : pairPart p 1 = b;  p2 : pairPart p 2 = d
  --> ⊢ ↑(onVectors p (vectorStart c + J) I) - ↑zero = …
  obtain ⟨v1, v2, -, v4, v5⟩ := H.vectorShapes c hc J hJ
  --> v1 : vectorStart c + J < vectors;  v2 : vectorCharge (vectorStart c + J) = c
  --> v4 : count n c ≤ mostWords
  --> v5 : ∀ t < length (vectorStart c + J), entryRank (vectorStart c + J) t < count n c
  obtain ⟨-, -, u3, -, u5⟩ := H.vectorShapes c hc I hI
  --> u3 : I < mostVectors
  --> u5 : ∀ t < length (vectorStart c + I), entryRank (vectorStart c + I) t < count n c
  have expand : ∀ v, (∀ t < length v, entryRank v t < count n c) → ∀ f : ℕ → ℝ,
      ∑ j ∈ range (count n c), vector v j * f j = ∑ t ∈ range (length v), (if t % 2 = 0 then 1 else -1) * f (entryRank v t) := fun v hv f => by
    --> v : ℕ;  hv : ∀ t < length v, entryRank v t < count n c;  f : ℕ → ℝ
    --> ⊢ ∑ j ∈ range (count n c), vector v j * f j = ∑ t ∈ range (length v), (if t % 2 = 0 then 1 else -1) * f (entryRank v t)
    simp only [vector, sum_mul]
    --> ⊢ ∑ j ∈ range (count n c), ∑ i ∈ range (length v), (if entryRank v i = j then if i % 2 = 0 then 1 else -1 else 0) * f j = …
    rw [sum_comm]
    --> ⊢ ∑ y ∈ range (length v), ∑ x ∈ range (count n c), (if entryRank v y = x then if y % 2 = 0 then 1 else -1 else 0) * f x = …
    exact sum_congr rfl fun t ht => by simp only [ite_zero_mul, sum_ite_eq, mem_range, hv t (mem_range.1 ht), if_true]
  have sums : ∀ a b d s t, (termSum a b d s t : ℝ) = weights a b d * zero + Z a b d s t := fun a b d s t => by
    --> ha : a✝ < orbits;  hb : b✝ ≤ a✝;  hd : d✝ < copies;  p0 : pairPart p 0 = a✝;  p1 : pairPart p 1 = b✝
    --> p2 : pairPart p 2 = d✝;  s t : ℕ  ⊢ ↑(termSum a b d s t) = ↑(weights a b d) * ↑zero + Z a b d s t
    simp only [termSum, weights, Z, Nat.cast_sum, sum_mul, ← sum_add_distrib, term, T, weight]
    refine sum_congr rfl fun j _ => ?_
    --> j : ℕ;  x✝ : j ∈ range (termCount a b d)  ⊢ (long)
    have : ∀ l s t, multiplier l s t ≤ 2 * zero := fun l s t => by unfold multiplier; generalize zero = z, unpacked l s t = u; /-> l z u : ℕ  ⊢ (if charge s = charge t then min u (2 * z) else z) ≤ 2 * z -/ split_ifs <;> omega
    simp only [Nat.cast_mul, Nat.cast_ite, signed_cast (this _ _ _), Y]
    split_ifs <;> ring
  have r3 := H.range3 p hp _ v1 I u3
  --> r3 : 0 < onVectors p (vectorStart c + J) I
  simp only [onVectors, v2, if_pos hI] at r3 ⊢
  --> r3 : 0 < zero + ∑ x ∈ range (length (vectorStart c + I)), signed (x % 2) (halfway p (entryRank (vectorStart c + I) x) (vectorStart c + J)) - length (vectorStart c + I) * zero
  --> ⊢ ↑(zero + ∑ x ∈ range (length (vectorStart c + I)), signed (x % 2) (halfway p (entryRank (vectorStart c + I) x) (vectorStart c + J)) - length (vectorStart c + I) * zero) - ↑zero = …
  rw [sub_cast r3, expand _ u5, Nat.cast_add, Nat.cast_sum, sum_congr rfl fun t ht => signed_cast (H.range2 p hp _ ((u5 t (mem_range.1 ht)).trans_le v4) _ v1).2]
  --> ⊢ ↑zero + ∑ t ∈ range (length (vectorStart c + I)), (↑zero + (if t % 2 = 0 then 1 else -1) * (↑(halfway p (entryRank (vectorStart c + I) t) (vectorStart c + J)) - ↑zero)) - ↑(length (vectorStart c + I) * zero) - ↑zero = ∑ t ∈ range (length (vectorStart c + I)), (if t % 2 = 0 then 1 else -1) * ∑ j ∈ range (count n c), vector (vectorStart c + J) j * S a b d (word c (entryRank (vectorStart c + I) t)) (word c j)
  have tidy : ∀ (m : ℕ) (f : ℕ → ℝ), (zero : ℝ) + ∑ t ∈ range m, (zero + f t) - (m * zero : ℕ) - zero = ∑ t ∈ range m, f t :=
    fun m f => by simp [sum_add_distrib]; /-> m : ℕ;  f : ℕ → ℝ  ⊢ ↑zero + (↑m * ↑zero + ∑ x ∈ range m, f x) - ↑m * ↑zero - ↑zero = ∑ x ∈ range m, f x -/ ring
  rw [tidy]
  --> ⊢ ∑ t ∈ range (length (vectorStart c + I)), … = …
  refine sum_congr rfl fun t ht => congrArg _ ?_
  --> t : ℕ;  ht : t ∈ range (length (vectorStart c + I))  ⊢ … - ↑zero = …
  have hi := u5 t (mem_range.1 ht)
  --> hi : entryRank (vectorStart c + I) t < count n c
  generalize entryRank (vectorStart c + I) t = i at hi
  --> i : ℕ;  hi : i < count n c
  --> ⊢ ↑(halfway p i (vectorStart c + J)) - ↑zero = ∑ j ∈ range (count n c), vector (vectorStart c + J) j * S a b d (word c i) (word c j)
  have cl := fun t ht => (H.cellList c hc).resolve_left (by omega) i hi _ (v5 t (mem_range.1 ht))
  --> cl : ∀ t ∈ range (length (vectorStart c + J)), cell c i + entryRank (vectorStart c + J) t < cells ∧ cellWord (cell c i + entryRank (vectorStart c + J) t) 0 = word c i ∧ cellWord (cell c i + entryRank (vectorStart c + J) t) 1 = word c (entryRank (vectorStart c + J) t)
  have r2 := (H.range2 p hp i (by omega) _ v1).1
  --> r2 : 0 < halfway p i (vectorStart c + J)
  simp only [halfway, v2, if_pos hi] at r2 ⊢
  --> r2 : 0 < zero + ∑ x ∈ range (length (vectorStart c + J)), signed (x % 2) (onWords p (cell c i + entryRank (vectorStart c + J) x)) - length (vectorStart c + J) * zero
  --> ⊢ ↑(zero + ∑ x ∈ range (length (vectorStart c + J)), signed (x % 2) (onWords p (cell c i + entryRank (vectorStart c + J) x)) - length (vectorStart c + J) * zero) - ↑zero = …
  rw [sub_cast r2, expand _ v5, Nat.cast_add, Nat.cast_sum, sum_congr rfl fun t ht => signed_cast (H.range1 p hp _ (cl t ht).1).2, tidy]
  --> ⊢ ∑ t ∈ range (length (vectorStart c + J)), (if t % 2 = 0 then 1 else -1) * (↑(onWords p (cell c i + entryRank (vectorStart c + J) t)) - ↑zero) = ∑ t ∈ range (length (vectorStart c + J)), (if t % 2 = 0 then 1 else -1) * S a b d (word c i) (word c (entryRank (vectorStart c + J) t))
  refine sum_congr rfl fun t ht => congrArg _ ?_
  --> ht✝ : t✝ ∈ range (length (vectorStart c + I));  ht : t ∈ range (length (vectorStart c + J))
  --> ⊢ … - ↑zero = …
  have r1 := (H.range1 p hp _ (cl t ht).1).1
  --> r1 : 0 < onWords p (cell c i + entryRank (vectorStart c + J) t)
  simp only [onWords, p0, p1, p2, (cl t ht).2] at r1 ⊢
  --> r1 : 0 < zero + termSum a b d (word c i) (word c (entryRank (vectorStart c + J) t)) + termSum b a (opposite d) (word c (entryRank (vectorStart c + J) t)) (word c i) - (weights a b d + weights b a (opposite d)) * zero
  --> ⊢ ↑(zero + termSum a b d (word c i) … + termSum b a (opposite d) (word c (entryRank (vectorStart c + J) t)) (word c i) - (weights a b d + weights b a (opposite d)) * zero) - ↑zero = S a b d (word c i) (word c (entryRank (vectorStart c + J) t))
  rw [sub_cast r1, S]
  --> ⊢ ↑(… + …) - ↑(… * zero) - ↑zero = Z a b d (word c i) … + Z b a (opposite d) (word c (entryRank (vectorStart c + J) t)) (word c i)
  push_cast [sums]
  --> ⊢ ↑zero + (↑(weights a b d) * ↑zero + …) + (↑(weights b a (opposite d)) * ↑zero + …) - (↑(weights a b d) + ↑(weights b a (opposite d))) * ↑zero - ↑zero = Z a b d (word c i) (word c (entryRank (vectorStart c + J) t)) + Z b a (opposite d) (word c (entryRank (vectorStart c + J) t)) (word c i)
  ring

lemma reduced_eq {c a g b h I J} (hc : c < charges) (ha : a < orbits) (hg : g < copies) (hb : b < orbits) (hh : h < copies) (hI : I < vectorCount c) (hJ : J < vectorCount c) :
    reduced c a b (ratio g h) I J = ∑ i ∈ range (count n c), ∑ j ∈ range (count n c),
      vector (vectorStart c + I) i * S a b (ratio g h) (word c i) (word c j) * vector (vectorStart c + J) j := by
  unfold reduced
  --> ⊢ ↑(if b ≤ a then onVectors (pairAt a b (ratio g h)) (vectorStart c + J) I else onVectors (pairAt b a (opposite (ratio g h))) (vectorStart c + I) J) - ↑zero = …
  split_ifs with hab
  --> hab : b ≤ a  ⊢ ↑(onVectors (pairAt a b (ratio g h)) (vectorStart c + J) I) - ↑zero = …
  · simp only [onVectors_eq H hc ha hab (H.ratios g hg h hh).1 hI hJ, mul_sum]
    --> ⊢ ∑ x ∈ range (count n c), ∑ i ∈ range (count n c), vector (vectorStart c + I) x * (vector (vectorStart c + J) i * S a b (ratio g h) (word c x) (word c i)) = …
    exact sum_congr rfl fun i _ => sum_congr rfl fun j _ => by ring
  --> hab : ¬b ≤ a  ⊢ ↑(onVectors (pairAt b a (opposite (ratio g h))) (vectorStart c + I) J) - ↑zero = …
  · simp only [(H.ratios g hg h hh).2, onVectors_eq H hc hb (not_le.1 hab).le (H.ratios h hh g hg).1 hJ hI, mul_sum, S, (H.ratios h hh g hg).2]
    --> ⊢ ∑ x ∈ range (count n c), ∑ i ∈ range (count n c), vector (vectorStart c + J) x * (vector (vectorStart c + I) i * (Z b a (ratio h g) (word c x) (word c i) + Z a b (ratio g h) (word c i) (word c x))) = ∑ x ∈ range (count n c), ∑ x_1 ∈ range (count n c), vector (vectorStart c + I) x * (Z a b (ratio g h) (word c x) (word c x_1) + Z b a (ratio h g) (word c x_1) (word c x)) * vector (vectorStart c + J) x_1
    exact sum_comm.trans (sum_congr rfl fun i _ => sum_congr rfl fun j _ => by ring)

lemma reduced_nonneg {c} (hc : c < charges) (y : ℕ × ℕ → ℕ → ℝ) :
    0 ≤ ∑ p ∈ range orbits ×ˢ range (vectorCount c), ∑ q ∈ range orbits ×ˢ range (vectorCount c), ∑ g ∈ range copies, ∑ h ∈ range copies,
      y p g * reduced c p.1 q.1 (ratio g h) p.2 q.2 * y q h := by
  obtain h0 | ⟨d1, d2⟩ := H.dominantList c hc
  --> h0 : vectorCount c = 0
  · simp [h0]
  --> d1 : dominantAt c < dominants;  d2 : dominant (dominantAt c) = c
  generalize hP : range orbits ×ˢ range (vectorCount c) = P
  --> P : Finset (ℕ × ℕ);  hP : range orbits ×ˢ range (vectorCount c) = P  ⊢ 0 ≤ ∑ p ∈ P, ∑ q ∈ P, …
  let w := fun r l p u => ∑ g ∈ range copies, wave r l u g * y p g
  have pos : ∀ r < irreps, ∀ l, 0 ≤ ∑ p ∈ P, ∑ q ∈ P, ∑ u ∈ range (irrepSize r), ∑ v ∈ range (irrepSize r),
      w r l p u * (∑ d ∈ range copies, Numerics.fourier r u v d * reduced c p.1 q.1 d p.2 q.2) * w r l q v := fun r hr l => by
    --> r : ℕ;  hr : r < irreps;  l : ℕ
    --> ⊢ 0 ≤ ∑ p ∈ P, ∑ q ∈ P, ∑ u ∈ range (irrepSize r), ∑ v ∈ range (irrepSize r), (w r l p u * ∑ d ∈ range copies, Numerics.fourier r u v d * reduced c p.1 q.1 d p.2 q.2) * w r l q v
    have flat : ∀ f : ℕ × ℕ → ℕ → ℝ, ∑ p ∈ P, ∑ u ∈ range (irrepSize r), f p u =
        ∑ x ∈ range (orbits * vectorCount c * irrepSize r), f (x / irrepSize r / vectorCount c, x / irrepSize r % vectorCount c) (x % irrepSize r) := fun f => by
      --> f : ℕ × ℕ → ℕ → ℝ
      --> ⊢ ∑ p ∈ P, ∑ u ∈ range (irrepSize r), f p u = ∑ x ∈ range (orbits * vectorCount c * irrepSize r), f (x / irrepSize r / vectorCount c, x / irrepSize r % vectorCount c) (x % irrepSize r)
      rw [← hP, sum_product, ← sum_range_mul, ← sum_range_mul]
    rw [sum_congr rfl fun _ _ => sum_comm]
    --> ⊢ 0 ≤ ∑ x ∈ P, ∑ y ∈ range (irrepSize r), ∑ x_1 ∈ P, ∑ v ∈ range (irrepSize r), (w r l x y * ∑ d ∈ range copies, Numerics.fourier r y v d * reduced c x.1 x_1.1 d x.2 x_1.2) * w r l x_1 v
    simp only [flat]
    exact (d2 ▸ H.positive _ d1 r hr) fun x => w r l (x / irrepSize r / vectorCount c, x / irrepSize r % vectorCount c) (x % irrepSize r)
  have := sum_nonneg fun r hr => sum_nonneg (s := range copies) fun l _ => pos r (mem_range.1 hr) l
  --> this : 0 ≤ ∑ i ∈ range irreps, ∑ i_1 ∈ range copies, ∑ p ∈ P, ∑ q ∈ P, ∑ u ∈ range (irrepSize i), ∑ v ∈ range (irrepSize i), (w i i_1 p u * ∑ d ∈ range copies, Numerics.fourier i u v d * reduced c p.1 q.1 d p.2 q.2) * w i i_1 q v
  refine nonneg_of_mul_nonneg_right (this.trans_eq ?_) (by norm_num : (0 : ℝ) < 5184)
  --> ⊢ ∑ i ∈ range irreps, ∑ i_1 ∈ range copies, ∑ p ∈ P, ∑ q ∈ P, ∑ u ∈ range (irrepSize i), ∑ v ∈ range (irrepSize i), (w i i_1 p u * ∑ d ∈ range copies, Numerics.fourier i u v d * reduced c p.1 q.1 d p.2 q.2) * w i i_1 q v = 5184 * …
  simp only [sum_comm (s := range _) (t := P)]
  --> ⊢ ∑ x ∈ P, ∑ y ∈ P, ∑ x_1 ∈ range irreps, ∑ x_2 ∈ range copies, ∑ u ∈ range (irrepSize x_1), ∑ v ∈ range (irrepSize x_1), (w x_1 x_2 x u * ∑ d ∈ range copies, Numerics.fourier x_1 u v d * reduced c x.1 y.1 d x.2 y.2) * w x_1 x_2 y v = …
  rw [mul_sum]; refine sum_congr rfl fun p _ => ?_
  --> p : ℕ × ℕ;  x✝ : p ∈ P
  --> ⊢ ∑ y ∈ P, ∑ x ∈ range irreps, ∑ x_1 ∈ range copies, ∑ u ∈ range (irrepSize x), ∑ v ∈ range (irrepSize x), (w x x_1 p u * ∑ d ∈ range copies, Numerics.fourier x u v d * reduced c p.1 y.1 d p.2 y.2) * w x x_1 y v = 5184 * …
  rw [mul_sum]; refine sum_congr rfl fun q _ => ?_
  --> q : ℕ × ℕ;  x✝ : q ∈ P
  --> ⊢ ∑ x ∈ range irreps, ∑ x_1 ∈ range copies, ∑ u ∈ range (irrepSize x), ∑ v ∈ range (irrepSize x), (w x x_1 p u * ∑ d ∈ range copies, Numerics.fourier x u v d * reduced c p.1 q.1 d p.2 q.2) * w x x_1 q v = 5184 * …
  trans ∑ k ∈ range copies ×ˢ range copies ×ˢ range copies, y p k.1 * reduced c p.1 q.1 k.2.2 p.2 q.2 * y q k.2.1 *
    ∑ r ∈ range irreps, ∑ l ∈ range copies, ∑ u ∈ range (irrepSize r), ∑ v ∈ range (irrepSize r), wave r l u k.1 * Numerics.fourier r u v k.2.2 * wave r l v k.2.1
  --> ⊢ … = ∑ k ∈ range copies ×ˢ range copies ×ˢ range copies, y p k.1 * reduced c p.1 q.1 k.2.2 p.2 q.2 * y q k.2.1 * ∑ r ∈ range irreps, ∑ l ∈ range copies, ∑ u ∈ range (irrepSize r), ∑ v ∈ range (irrepSize r), wave r l u k.1 * Numerics.fourier r u v k.2.2 * wave r l v k.2.1
  · conv_rhs => simp only [mul_sum, sum_comm (s := _ ×ˢ _) (t := range _)]
    --> ⊢ … = ∑ x ∈ range irreps, ∑ x_1 ∈ range copies, ∑ x_2 ∈ range (irrepSize x), ∑ y_1 ∈ range (irrepSize x), ∑ x_3 ∈ …, y p x_3.1 * reduced c p.1 q.1 x_3.2.2 p.2 q.2 * y q x_3.2.1 * (wave x x_1 x_2 x_3.1 * Numerics.fourier x x_2 y_1 x_3.2.2 * wave x x_1 y_1 x_3.2.1)
    refine sum_congr rfl fun r _ => sum_congr rfl fun l _ => sum_congr rfl fun u _ => sum_congr rfl fun v _ => ?_
    --> r : ℕ;  x✝³ : r ∈ range irreps;  l : ℕ;  x✝² : l ∈ range copies;  u : ℕ
    --> x✝¹ : u ∈ range (irrepSize r);  v : ℕ;  x✝ : v ∈ range (irrepSize r)
    --> ⊢ (w r l p u * ∑ d ∈ range copies, Numerics.fourier r u v d * reduced c p.1 q.1 d p.2 q.2) * w r l q v = ∑ x ∈ …, y p x.1 * reduced c p.1 q.1 x.2.2 p.2 q.2 * y q x.2.1 * (wave r l u x.1 * Numerics.fourier r u v x.2.2 * wave r l v x.2.1)
    rw [mul_right_comm, sum_mul_sum]
    --> ⊢ (∑ i ∈ range copies, ∑ j ∈ range copies, wave r l u i * y p i * (wave r l v j * y q j)) * … = …
    simp only [sum_product, sum_mul]
    --> ⊢ ∑ x ∈ range copies, ∑ i ∈ range copies, wave r l u x * y p x * (wave r l v i * y q i) * … = ∑ x ∈ range copies, ∑ x_1 ∈ range copies, ∑ x_2 ∈ range copies, y p x * reduced c p.1 q.1 x_2 p.2 q.2 * y q x_1 * (wave r l u x * Numerics.fourier r u v x_2 * wave r l v x_1)
    simp only [mul_sum]
    --> ⊢ ∑ x ∈ range copies, ∑ x_1 ∈ range copies, ∑ i ∈ range copies, wave r l u x * y p x * (wave r l v x_1 * y q x_1) * (Numerics.fourier r u v i * reduced c p.1 q.1 i p.2 q.2) = …
    exact sum_congr rfl fun _ _ => sum_congr rfl fun _ _ => sum_congr rfl fun _ _ => by ring
  --> ⊢ ∑ k ∈ range copies ×ˢ range copies ×ˢ range copies, y p k.1 * reduced c p.1 q.1 k.2.2 p.2 q.2 * y q k.2.1 * ∑ r ∈ range irreps, ∑ l ∈ range copies, ∑ u ∈ range (irrepSize r), ∑ v ∈ range (irrepSize r), wave r l u k.1 * Numerics.fourier r u v k.2.2 * wave r l v k.2.1 = …
  · rw [sum_product, mul_sum]; refine sum_congr rfl fun g hg => ?_
    --> g : ℕ;  hg : g ∈ range copies
    --> ⊢ ∑ y_1 ∈ range copies ×ˢ range copies, y p (g, y_1).1 * reduced c p.1 q.1 (g, y_1).2.2 p.2 q.2 * y q (g, y_1).2.1 * ∑ r ∈ range irreps, ∑ l ∈ range copies, ∑ u ∈ range (irrepSize r), ∑ v ∈ range (irrepSize r), wave r l u (g, y_1).1 * Numerics.fourier r u v (g, y_1).2.2 * wave r l v (g, y_1).2.1 = 5184 * …
    rw [sum_product, mul_sum]; refine sum_congr rfl fun h hh => ?_
    --> h : ℕ;  hh : h ∈ range copies
    --> ⊢ ∑ y_1 ∈ range copies, y p (g, h, y_1).1 * reduced c p.1 q.1 (g, h, y_1).2.2 p.2 q.2 * y q (g, h, y_1).2.1 * ∑ r ∈ range irreps, ∑ l ∈ range copies, ∑ u ∈ range (irrepSize r), ∑ v ∈ range (irrepSize r), wave r l u (g, h, y_1).1 * Numerics.fourier r u v (g, h, y_1).2.2 * wave r l v (g, h, y_1).2.1 = 5184 * (… * y q h)
    rw [mem_range] at hg hh
    --> hg : g < copies;  hh : h < copies
    rw [sum_congr rfl fun d hd => by rw [H.inversion g hg h hh d (mem_range.1 hd)]]
    --> ⊢ ∑ d ∈ range copies, y p (g, h, d).1 * reduced c p.1 q.1 (g, h, d).2.2 p.2 q.2 * y q (g, h, d).2.1 * ↑(if ratio g h = d then 5184 else 0) = …
    simp [(H.ratios g hg h hh).1, mul_comm]

theorem certificate_nonneg (x : ℕ → ℕ → ℕ → ℝ) : 0 ≤ ∑ a ∈ range orbits, ∑ g ∈ range copies, ∑ b ∈ range orbits, ∑ h ∈ range copies,
    ∑ s ∈ range words, ∑ t ∈ range words, x a g s * Z a b (ratio g h) s t * x b h t := by
  let F := range orbits ×ˢ range copies
  have mem : ∀ f ∈ F, f.1 < orbits ∧ f.2 < copies := by simp +contextual [F]
  let A := fun (f f' : ℕ × ℕ) => S f.1 f'.1 (ratio f.2 f'.2)
  have inv := fun f hf f' hf' => S_invariant H (mem f hf).1 (mem f hf).2 (mem f' hf').1 (mem f' hf').2
  --> inv : ∀ f ∈ F, ∀ f' ∈ F, Invariant (S f.1 f'.1 (ratio f.2 f'.2))
  have opp := fun f hf f' hf' => (H.ratios _ (mem f hf).2 _ (mem f' hf').2).2
  --> opp : ∀ f ∈ F, ∀ f' ∈ F, opposite (ratio f.2 f'.2) = ratio f'.2 f.2
  have key : ∀ μ < (0 : ℝ), ∀ c < charges, ∀ x : ℕ × ℕ → ℕ → ℝ, (∀ f, ∀ s < words, charge s ≠ c → x f s = 0) →
      (∀ f ∈ F, ∀ s < words, ∑ f' ∈ F, ∑ t ∈ range words, A f f' s t * x f' t = μ * x f s) → ∀ f ∈ F, ∀ s < words, x f s = 0 := by
    intro μ hμ c
    --> μ : ℝ;  hμ : μ < 0;  c : ℕ  ⊢ c < charges → …
    induction c using Nat.strong_induction_on with | _ c ih => ?_
    --> ih : ∀ m < c, m < charges → ∀ (x : ℕ × ℕ → ℕ → ℝ), (∀ (f : ℕ × ℕ), ∀ s < words, charge s ≠ m → x f s = 0) → (∀ f ∈ F, ∀ s < words, ∑ f' ∈ F, ∑ t ∈ range words, A f f' s t * x f' t = μ * x f s) → ∀ f ∈ F, ∀ s < words, x f s = 0
    intro hc x hx eigen
    --> hc : c < charges;  x : ℕ × ℕ → ℕ → ℝ;  hx : ∀ (f : ℕ × ℕ), ∀ s < words, charge s ≠ c → x f s = 0
    --> eigen : ∀ f ∈ F, ∀ s < words, ∑ f' ∈ F, ∑ t ∈ range words, A f f' s t * x f' t = μ * x f s
    have top : ∀ f ∈ F, ∀ r, r + 1 < N → ∀ s < words, op n r (r + 1) (x f) s = 0 := fun f hf r hr s hs => by
      --> f : ℕ × ℕ;  hf : f ∈ F;  r : ℕ;  hr : r + 1 < N;  s : ℕ;  hs : s < words
      --> ⊢ op n r (r + 1) (x f) s = 0
      by_cases e : c + worth r = charge s + worth (r + 1)
      swap; /-> e : ¬c + worth r = charge s + worth (r + 1) -/ exact op_charge H le_rfl hs hr (hx f) e
      --> e : c + worth r = charge s + worth (r + 1)
      have := H.worths r (by omega)
      --> this : worth r < worth (r + 1)
      refine ih (charge s) (by omega) (by omega) (fun f => op n r (r + 1) (x f))
        (fun f t ht h => op_charge H le_rfl ht hr (hx f) (by omega)) (fun f hf s hs => ?_) f hf s hs
      --> hf✝ : f✝ ∈ F;  hs✝ : s✝ < words;  e : c + worth r = charge s✝ + worth (r + 1)
      --> ⊢ ∑ f' ∈ F, ∑ t ∈ range words, A f f' s t * op n r (r + 1) (x f') t = μ * op n r (r + 1) (x f) s
      trans op n r (r + 1) (fun s => ∑ f' ∈ F, ∑ t ∈ range words, x f' t * A f f' s t) s
      --> ⊢ … = op n r (r + 1) (fun s => ∑ f' ∈ F, ∑ t ∈ range words, x f' t * A f f' s t) s
      · simp only [op_sum, op_mul]
        --> ⊢ … = ∑ x_1 ∈ F, ∑ x_2 ∈ range words, x x_1 x_2 * op n r (r + 1) (fun s => A f x_1 s x_2) s
        refine sum_congr rfl fun f' hf' => ?_
        --> f' : ℕ × ℕ;  hf' : f' ∈ F
        --> ⊢ … = ∑ x_1 ∈ range words, x f' x_1 * op n r (r + 1) (fun s => A f f' s x_1) s
        rw [← op_adjoint H (by omega) hr]
        --> ⊢ ∑ t ∈ range words, x f' t * op n (r + 1) r (A f f' s) t = …
        exact sum_congr rfl fun t ht => by rw [(inv f hf f' hf' s hs t (mem_range.1 ht)).2 r (r + 1) ⟨by omega, hr, .inl rfl⟩]
      --> ⊢ op n r (r + 1) (fun s => ∑ f' ∈ F, ∑ t ∈ range words, x f' t * A f f' s t) s = μ * op n r (r + 1) (x f) s
      · rw [← op_mul]
        --> ⊢ … = op n r (r + 1) (fun s => μ * x f s) s
        refine sum_congr rfl fun i hi => ?_
        --> i : ℕ;  hi : i ∈ range n
        --> ⊢ (if digit s i = r then … (put s i (r + 1)) else 0) = if digit s i = r then (fun s => μ * x f s) (put s i (r + 1)) else 0
        simp only [← eigen f hf _ (H.puts s hs i (mem_range.1 hi) _ hr).1, mul_comm (x _ _)]
    choose! y hy using fun f hf => highest_spanned H hc (hx f) (top f hf)
    --> y : ℕ × ℕ → ℕ → ℝ
    --> hy : ∀ f ∈ F, ∀ j < count n c, x f (word c j) = ∑ J ∈ range (vectorCount c), y f J * vector (vectorStart c + J) j
    have form : μ * ∑ f ∈ F, ∑ s ∈ range words, x f s ^ 2 = ∑ f ∈ F, ∑ f' ∈ F, ∑ I ∈ range (vectorCount c), ∑ J ∈ range (vectorCount c),
        y f I * reduced c f.1 f'.1 (ratio f.2 f'.2) I J * y f' J := by
      rw [mul_sum]; refine sum_congr rfl fun f hf => ?_
      --> f : ℕ × ℕ;  hf : f ∈ F  ⊢ μ * ∑ s ∈ range words, x f s ^ 2 = …
      rw [mul_sum, sum_congr rfl fun s hs => by rw [sq, mul_left_comm, ← eigen f hf s (mem_range.1 hs), mul_sum], sum_comm]
      --> ⊢ ∑ y ∈ F, ∑ x_1 ∈ range words, x f x_1 * ∑ t ∈ range words, A f y x_1 t * x y t = …
      refine sum_congr rfl fun f' hf' => ?_
      --> f' : ℕ × ℕ;  hf' : f' ∈ F
      --> ⊢ ∑ x_1 ∈ range words, x f x_1 * ∑ t ∈ range words, A f f' x_1 t * x f' t = …
      rw [sum_sector H hc fun s hs h => by rw [hx f s hs h, zero_mul]]
      --> ⊢ ∑ j ∈ range (count n c), x f (word c j) * ∑ t ∈ range words, A f f' (word c j) t * x f' t = …
      trans ∑ i ∈ range (count n c), ∑ j ∈ range (count n c), ∑ I ∈ range (vectorCount c), ∑ J ∈ range (vectorCount c),
        y f I * (vector (vectorStart c + I) i * A f f' (word c i) (word c j) * vector (vectorStart c + J) j) * y f' J
      --> ⊢ … = ∑ i ∈ range (count n c), ∑ j ∈ range (count n c), ∑ I ∈ range (vectorCount c), ∑ J ∈ range (vectorCount c), y f I * (vector (vectorStart c + I) i * A f f' (word c i) (word c j) * vector (vectorStart c + J) j) * y f' J
      · refine sum_congr rfl fun i hi => ?_
        --> i : ℕ;  hi : i ∈ range (count n c)
        --> ⊢ x f (word c i) * ∑ t ∈ range words, A f f' (word c i) t * x f' t = …
        rw [sum_sector H hc fun s hs h => by rw [hx f' s hs h, mul_zero], mul_sum]
        --> ⊢ ∑ i_1 ∈ range (count n c), x f (word c i) * (A f f' (word c i) (word c i_1) * x f' (word c i_1)) = …
        refine sum_congr rfl fun j hj => ?_
        --> j : ℕ;  hj : j ∈ range (count n c)
        --> ⊢ x f (word c i) * (A f f' (word c i) (word c j) * x f' (word c j)) = …
        rw [hy f hf i (mem_range.1 hi), hy f' hf' j (mem_range.1 hj), mul_left_comm, sum_mul_sum]
        --> ⊢ A f f' (word c i) (word c j) * ∑ i_1 ∈ range (vectorCount c), ∑ j_1 ∈ range (vectorCount c), y f i_1 * vector (vectorStart c + i_1) i * (y f' j_1 * vector (vectorStart c + j_1) j) = …
        simp only [mul_sum]
        --> ⊢ ∑ x ∈ range (vectorCount c), ∑ i_1 ∈ range (vectorCount c), A f f' (word c i) (word c j) * (y f x * vector (vectorStart c + x) i * (y f' i_1 * vector (vectorStart c + i_1) j)) = …
        exact sum_congr rfl fun _ _ => sum_congr rfl fun _ _ => by ring
      --> ⊢ ∑ i ∈ range (count n c), ∑ j ∈ range (count n c), ∑ I ∈ range (vectorCount c), ∑ J ∈ range (vectorCount c), y f I * (vector (vectorStart c + I) i * A f f' (word c i) (word c j) * vector (vectorStart c + J) j) * y f' J = …
      · simp only [sum_comm (s := range (count n c)) (t := range (vectorCount c))]
        --> ⊢ ∑ x ∈ range (vectorCount c), ∑ y_1 ∈ range (vectorCount c), ∑ x_1 ∈ range (count n c), ∑ x_2 ∈ range (count n c), y f x * (vector (vectorStart c + x) x_1 * A f f' (word c x_1) (word c x_2) * vector (vectorStart c + y_1) x_2) * y f' y_1 = …
        refine sum_congr rfl fun I hI => sum_congr rfl fun J hJ => ?_
        --> I : ℕ;  hI : I ∈ range (vectorCount c);  J : ℕ;  hJ : J ∈ range (vectorCount c)
        --> ⊢ ∑ x ∈ range (count n c), ∑ x_1 ∈ range (count n c), y f I * (vector (vectorStart c + I) x * A f f' (word c x) (word c x_1) * vector (vectorStart c + J) x_1) * y f' J = …
        simp only [reduced_eq H hc (mem f hf).1 (mem f hf).2 (mem f' hf').1 (mem f' hf').2 (mem_range.1 hI) (mem_range.1 hJ), mul_sum, sum_mul, A]
    have : 0 ≤ μ * ∑ f ∈ F, ∑ s ∈ range words, x f s ^ 2 := by
      refine (reduced_nonneg H hc fun p g => y (p.1, g) p.2).trans_eq ?_
      --> ⊢ ∑ p ∈ range orbits ×ˢ range (vectorCount c), ∑ q ∈ range orbits ×ˢ range (vectorCount c), ∑ g ∈ range copies, ∑ h ∈ range copies, y (p.1, g) p.2 * reduced c p.1 q.1 (ratio g h) p.2 q.2 * y (q.1, h) q.2 = …
      simp only [form]
      --> ⊢ … = ∑ f ∈ F, ∑ f' ∈ F, ∑ I ∈ range (vectorCount c), ∑ J ∈ range (vectorCount c), y f I * reduced c f.1 f'.1 (ratio f.2 f'.2) I J * y f' J
      simp only [F, sum_product, sum_comm (s := range (vectorCount c)) (t := range orbits), sum_comm (s := range (vectorCount c)) (t := range copies),
        sum_comm (s := range copies) (t := range orbits)]
    intro f hf s hs
    --> f : ℕ × ℕ;  hf : f ∈ F;  s : ℕ;  hs : s < words
    rw [← sum_product'] at this
    --> this : 0 ≤ μ * ∑ x_1 ∈ F ×ˢ range words, x x_1.1 x_1.2 ^ 2
    exact (sq_nonpos_iff _).1 ((single_le_sum (f := fun p : _ × ℕ => x p.1 p.2 ^ 2) (fun _ _ => sq_nonneg _) (mk_mem_product hf (mem_range.2 hs))).trans
      (nonpos_of_mul_nonneg_right this hμ))
  have := nonneg_of_eigen (F ×ˢ range words) (fun i j => A i.1 j.1 i.2 j.2)
    (fun i hi j hj => by simp only [A, S, opp _ (mem_product.1 hi).1 _ (mem_product.1 hj).1, opp _ (mem_product.1 hj).1 _ (mem_product.1 hi).1, add_comm])
    (fun μ hμ x eigen i hi => by
      --> μ : ℝ;  hμ : μ < 0;  x : (ℕ × ℕ) × ℕ → ℝ
      --> eigen : ∀ i ∈ F ×ˢ range words, ∑ j ∈ F ×ˢ range words, A i.1 j.1 i.2 j.2 * x j = μ * x i
      --> i : (ℕ × ℕ) × ℕ;  hi : i ∈ F ×ˢ range words  ⊢ x i = 0
      simp only [mem_product, mem_range] at hi
      --> hi : i.1 ∈ F ∧ i.2 < words
      simpa using key μ hμ (charge i.2) (H.ranks n (by omega) _ hi.2).1 (fun f s => if charge s = charge i.2 then x (f, s) else 0) (fun _ _ _ h => if_neg h)
        (fun f hf s hs => by
          --> f : ℕ × ℕ;  hf : f ∈ F;  s : ℕ;  hs : s < words
          --> ⊢ (∑ f' ∈ F, ∑ t ∈ range words, A f f' s t * if charge t = charge i.2 then x (f', t) else 0) = μ * if charge s = charge i.2 then x (f, s) else 0
          rw [mul_ite, ← eigen (f, s) (mk_mem_product hf (mem_range.2 hs)), sum_product F, mul_zero]
          --> ⊢ … = if charge s = charge i.2 then ∑ x_1 ∈ F, ∑ y ∈ range words, A (f, s).1 (x_1, y).1 (f, s).2 (x_1, y).2 * x (x_1, y) else 0
          trans ∑ f' ∈ F, ∑ t ∈ range words, if charge s = charge i.2 then A f f' s t * x (f', t) else 0
          --> ⊢ … = ∑ f' ∈ F, ∑ t ∈ range words, if charge s = charge i.2 then A f f' s t * x (f', t) else 0
          · refine sum_congr rfl fun f' hf' => sum_congr rfl fun t ht => ?_
            --> f' : ℕ × ℕ;  hf' : f' ∈ F;  t : ℕ;  ht : t ∈ range words  ⊢ (A f f' s t * …) = …
            by_cases e : charge s = charge t
            --> e : charge s = charge t
            · simp [e]
            --> e : ¬charge s = charge t
            · simp [A, (inv f hf f' hf' s hs t (mem_range.1 ht)).1 e]
          --> ⊢ (∑ f' ∈ F, ∑ t ∈ range words, if charge s = charge i.2 then A f f' s t * x (f', t) else 0) = …
          · simp) i.1 hi.1 i.2 hi.2) fun i => x i.1.1 i.1.2 i.2
  --> this : 0 ≤ ∑ i ∈ F ×ˢ range words, ∑ j ∈ F ×ˢ range words, x i.1.1 i.1.2 i.2 * A i.1 j.1 i.2 j.2 * x j.1.1 j.1.2 j.2
  let Q := fun i j : (ℕ × ℕ) × ℕ => x i.1.1 i.1.2 i.2 * Z i.1.1 j.1.1 (ratio i.1.2 j.1.2) i.2 j.2 * x j.1.1 j.1.2 j.2
  rw [sum_congr rfl fun i hi => sum_congr rfl (g := fun j => Q i j + Q j i) fun j hj => by
    --> i : (ℕ × ℕ) × ℕ;  hi : i ∈ F ×ˢ range words;  j : (ℕ × ℕ) × ℕ;  hj : j ∈ F ×ˢ range words
    --> ⊢ x i.1.1 i.1.2 i.2 * A i.1 j.1 i.2 j.2 * x j.1.1 j.1.2 j.2 = Q i j + Q j i
    simp only [A, S, Q, opp _ (mem_product.1 hi).1 _ (mem_product.1 hj).1]; ring] at this
  --> this : 0 ≤ ∑ i ∈ F ×ˢ range words, ∑ j ∈ F ×ˢ range words, (Q i j + Q j i)
  simp only [sum_add_distrib] at this
  --> this : 0 ≤ ∑ x ∈ F ×ˢ range words, ∑ x_1 ∈ F ×ˢ range words, Q x x_1 + ∑ x ∈ F ×ˢ range words, ∑ x_1 ∈ F ×ˢ range words, Q x_1 x
  rw [sum_comm (f := fun i j => Q j i)] at this
  --> this : 0 ≤ … + ∑ y ∈ F ×ˢ range words, ∑ x ∈ F ×ˢ range words, Q y x
  refine (nonneg_add_self_iff.1 this).trans_eq ?_
  --> ⊢ ∑ x ∈ F ×ˢ range words, ∑ x_1 ∈ F ×ˢ range words, Q x x_1 = …
  simp only [F, Q, sum_product, sum_comm (s := range words) (t := range orbits), sum_comm (s := range words) (t := range copies)]

theorem bound : Claim (-4.246983) := fun ψ => by
  --> ⊢ -4.246983 * normSquared ψ ≤ energy ψ
  refine le_trans (mul_le_mul_of_nonneg_right ?_ (sum_nonneg fun _ _ => sq_nonneg _)) (bound_of_positive ψ H (certificate_nonneg H))
  --> ⊢ -4.246983 ≤ -coefficient 0 - |coefficient 1 - 4| - |coefficient 2 - 2 * thirdHopping|
  exact H.lowerBound.trans_eq (by norm_num [thirdHopping])

end Lower
end

/-! # The upper bound

## Averages over the spins in a finite region -/

open Finset ComplexConjugate

noncomputable section
namespace Upper

abbrev Spins := Site → Fin 2

def extend (Λ : Finset Site) (τ : Λ → Fin 2) : Spins := fun z => if h : z ∈ Λ then τ ⟨z, h⟩ else 0

@[simp] lemma extend_coe {Λ : Finset Site} (τ) (i : Λ) : extend Λ τ i = τ i := dif_pos i.2

def mean (Λ : Finset Site) (F : Spins → ℂ) : ℂ := (∑ τ, F (extend Λ τ)) / 2 ^ Λ.card

lemma mean_one (Λ) : mean Λ (fun _ => 1) = 1 := by simp [mean]
lemma mean_mul (Λ c) (F : Spins → ℂ) : mean Λ (fun σ => c * F σ) = c * mean Λ F := by
  simp only [mean, ← mul_sum, mul_div_assoc]
lemma mean_sum {ι} (Λ) (S : Finset ι) (F : ι → Spins → ℂ) : mean Λ (fun σ => ∑ i ∈ S, F i σ) = ∑ i ∈ S, mean Λ (F i) := by
  simp only [mean, ← sum_div]; /-> ⊢ (∑ x, ∑ i ∈ S, F i (extend Λ x)) / 2 ^ #Λ = (∑ i ∈ S, ∑ τ, F i (extend Λ τ)) / 2 ^ #Λ -/ rw [sum_comm]

def Ignores {α} (F : Spins → α) (z : Site) : Prop := ∀ σ σ' : Spins, (∀ y ≠ z, σ y = σ' y) → F σ = F σ'

lemma extend_update {Λ : Finset Site} (τ) (z : Λ) (t) : ∀ y ≠ z.1, extend Λ (Function.update τ z t) y = extend Λ τ y := fun y hy => by
  --> ⊢ extend Λ (Function.update τ z t) y = extend Λ τ y
  unfold extend; split_ifs
  --> h✝ : y ∈ Λ  ⊢ Function.update τ z t ⟨y, h✝⟩ = τ ⟨y, h✝⟩
  exacts [Function.update_of_ne (fun h => hy (congrArg Subtype.val h)) _ _, rfl]

lemma mean_site {Λ z} (hz : z ∈ Λ) {F : Fin 2 → Spins → ℂ} (hF : ∀ t, Ignores (F t) z) :
    mean Λ (fun σ => 2 * F (σ z) σ) = mean Λ fun σ => ∑ t, F t σ := by
  let f := fun τ : Λ → Fin 2 => Function.update τ ⟨z, hz⟩ (τ ⟨z, hz⟩).rev
  have hf : Function.Involutive f := fun τ => by simp [f]
  simp only [mean, two_mul, sum_add_distrib]
  --> ⊢ (∑ x, F (extend Λ x z) (extend Λ x) + ∑ x, F (extend Λ x z) (extend Λ x)) / 2 ^ #Λ = (∑ x, ∑ t, F t (extend Λ x)) / 2 ^ #Λ
  congr 1
  --> ⊢ ∑ x, F (extend Λ x z) (extend Λ x) + ∑ x, F (extend Λ x z) (extend Λ x) = ∑ x, ∑ t, F t (extend Λ x)
  nth_rw 1 [← hf.bijective.sum_comp]
  --> ⊢ ∑ i, F (extend Λ (f i) z) (extend Λ (f i)) + ∑ x, F (extend Λ x z) (extend Λ x) = ∑ x, ∑ t, F t (extend Λ x)
  rw [← sum_add_distrib]
  --> ⊢ ∑ x, (F (extend Λ (f x) z) (extend Λ (f x)) + F (extend Λ x z) (extend Λ x)) = ∑ x, ∑ t, F t (extend Λ x)
  refine sum_congr rfl fun τ _ => ?_
  --> τ : ↥Λ → Fin 2;  x✝ : τ ∈ univ
  --> ⊢ F (extend Λ (f τ) z) (extend Λ (f τ)) + F (extend Λ τ z) (extend Λ τ) = ∑ t, F t (extend Λ τ)
  rw [hF _ _ _ (extend_update τ ⟨z, hz⟩ _), extend_coe _ ⟨z, hz⟩, extend_coe _ ⟨z, hz⟩]
  --> ⊢ F (f τ ⟨z, hz⟩) (extend Λ τ) + F (τ ⟨z, hz⟩) (extend Λ τ) = ∑ t, F t (extend Λ τ)
  simp only [f, Function.update_self]
  --> ⊢ F (τ ⟨z, hz⟩).rev (extend Λ τ) + F (τ ⟨z, hz⟩) (extend Λ τ) = ∑ t, F t (extend Λ τ)
  generalize τ ⟨z, hz⟩ = t
  --> t : Fin 2  ⊢ F t.rev (extend Λ τ) + F t (extend Λ τ) = ∑ t, F t (extend Λ τ)
  fin_cases t <;> simp [add_comm]

/-! ## From a state in a box to a wavefunction -/

lemma claim_real {b} (hb : Claim b) (B Λ : Finset Site) (Ψ : Site → (Λ → Fin 2) → ℝ) (h : Site → Site → ℝ)
    (hh : ∀ d ∈ ({(1, 0), (0, 1), (1, 1)} : Finset Site), ∀ x ∈ B, x + d ∈ B → ∃ (hx : x ∈ Λ) (hy : x + d ∈ Λ),
      ∑ τ, Ψ x τ * Ψ (x + d) (τ ∘ Equiv.swap ⟨x, hx⟩ ⟨x + d, hy⟩) = h d x) :
    b * ∑ x ∈ B, ∑ τ, Ψ x τ ^ 2 ≤ 2 * (∑ x ∈ B with x + (1, 0) ∈ B, h (1, 0) x + ∑ x ∈ B with x + (0, 1) ∈ B, h (0, 1) x +
      thirdHopping * ∑ x ∈ B with x + (1, 1) ∈ B, h (1, 1) x) := by
  classical
  let ι : Site × (Λ → Fin 2) ↪ Configuration := ⟨fun c => (c.1, extend Λ c.2), fun c c' e =>
    Prod.ext (congrArg Prod.fst e :) (funext fun i => by simpa using congrFun (congrArg Prod.snd e) i)⟩
  let φ := Finsupp.onFinset (B ×ˢ univ) (fun c : Site × (Λ → Fin 2) => if c.1 ∈ B then Ψ c.1 c.2 else 0) (by simp +contextual)
  have sums : ∀ G : Configuration → ℝ, ∑ c ∈ (φ.embDomain ι).support, φ.embDomain ι c * G c = ∑ x ∈ B, ∑ τ, Ψ x τ * G (ι (x, τ)) := fun G => by
    --> G : Configuration → ℝ
    --> ⊢ ∑ c ∈ (Finsupp.embDomain ι φ).support, (Finsupp.embDomain ι φ) c * G c = ∑ x ∈ B, ∑ τ, Ψ x τ * G (ι (x, τ))
    simp only [Finsupp.support_embDomain, sum_map, Finsupp.embDomain_apply_self]
    --> ⊢ ∑ x ∈ φ.support, φ x * G (ι x) = ∑ x ∈ B, ∑ τ, Ψ x τ * G (ι (x, τ))
    rw [sum_subset Finsupp.support_onFinset_subset fun c _ hc => by rw [Finsupp.notMem_support_iff.1 hc, zero_mul], sum_product]
    --> ⊢ ∑ x ∈ B, ∑ y, φ (x, y) * G (ι (x, y)) = ∑ x ∈ B, ∑ τ, Ψ x τ * G (ι (x, τ))
    exact sum_congr rfl fun x hx => by simp [φ, hx]
  have hops : ∀ d ∈ ({(1, 0), (0, 1), (1, 1)} : Finset Site), Lower.hop (φ.embDomain ι) d = ∑ x ∈ B with x + d ∈ B, h d x := fun d hd => by
    --> d : Site;  hd : d ∈ {(1, 0), (0, 1), (1, 1)}
    --> ⊢ Lower.hop (Finsupp.embDomain ι φ) d = ∑ x ∈ B with x + d ∈ B, h d x
    rw [Lower.hop_sum, sums, sum_filter]
    --> ⊢ ∑ x ∈ B, ∑ τ, Ψ x τ * (Finsupp.embDomain ι φ) (move d (ι (x, τ))) = ∑ a ∈ B, if a + d ∈ B then h d a else 0
    refine sum_congr rfl fun x hx => ?_
    --> x : Site;  hx : x ∈ B
    --> ⊢ ∑ τ, Ψ x τ * (Finsupp.embDomain ι φ) (move d (ι (x, τ))) = if x + d ∈ B then h d x else 0
    split_ifs with hy
    --> hy : x + d ∈ B  ⊢ ∑ τ, Ψ x τ * (Finsupp.embDomain ι φ) (move d (ι (x, τ))) = h d x
    · obtain ⟨h1, h2, e⟩ := hh d hd x hx hy
      --> h1 : x ∈ Λ;  h2 : x + d ∈ Λ
      --> e : ∑ τ, Ψ x τ * Ψ (x + d) (τ ∘ ⇑(Equiv.swap ⟨x, h1⟩ ⟨x + d, h2⟩)) = h d x
      refine Eq.trans (sum_congr rfl fun τ _ => ?_) e
      --> τ : ↥Λ → Fin 2;  x✝ : τ ∈ univ  ⊢ … = Ψ x τ * Ψ (x + d) (τ ∘ ⇑(Equiv.swap ⟨x, h1⟩ ⟨x + d, h2⟩))
      have : move d (ι (x, τ)) = ι (x + d, τ ∘ Equiv.swap ⟨x, h1⟩ ⟨x + d, h2⟩) := Prod.ext rfl <| funext fun z => by
        --> z : Site  ⊢ (move d (ι (x, τ))).2 z = (ι (x + d, τ ∘ ⇑(Equiv.swap ⟨x, h1⟩ ⟨x + d, h2⟩))).2 z
        show extend Λ τ (Equiv.swap x (x + d) z) = extend Λ _ z
        --> ⊢ extend Λ τ ((Equiv.swap x (x + d)) z) = extend Λ (x + d, τ ∘ ⇑(Equiv.swap ⟨x, h1⟩ ⟨x + d, h2⟩)).2 z
        by_cases hz : z ∈ Λ
        --> hz : z ∈ Λ
        · rw [Subtype.val_injective.swap_apply (⟨x, h1⟩ : Λ) ⟨x + d, h2⟩ ⟨z, hz⟩, extend_coe, extend_coe _ ⟨z, hz⟩]; /-> ⊢ τ ((Equiv.swap ⟨x, h1⟩ ⟨x + d, h2⟩) ⟨z, hz⟩) = (x + d, τ ∘ ⇑(Equiv.swap ⟨x, h1⟩ ⟨x + d, h2⟩)).2 ⟨z, hz⟩ -/ rfl
        --> hz : z ∉ Λ
        · rw [Equiv.swap_apply_of_ne_of_ne (ne_of_mem_of_not_mem h1 hz).symm (ne_of_mem_of_not_mem h2 hz).symm]
          --> ⊢ extend Λ τ z = extend Λ (x + d, τ ∘ ⇑(Equiv.swap ⟨x, h1⟩ ⟨x + d, h2⟩)).2 z
          simp [extend, hz]
      simp [this, φ, hy]
    --> hy : x + d ∉ B  ⊢ ∑ τ, Ψ x τ * (Finsupp.embDomain ι φ) (move d (ι (x, τ))) = 0
    · refine sum_eq_zero fun τ _ => mul_eq_zero_of_right _ (Finsupp.notMem_support_iff.1 fun hc => hy ?_)
      --> τ : ↥Λ → Fin 2;  x✝ : τ ∈ univ;  hc : move d (ι (x, τ)) ∈ (Finsupp.embDomain ι φ).support
      --> ⊢ x + d ∈ B
      obtain ⟨c, hc, e⟩ := mem_map.1 (Finsupp.support_embDomain ι φ ▸ hc)
      --> c : Site × (↥Λ → Fin 2);  hc : c ∈ φ.support;  e : ι c = move d (ι (x, τ))
      exact (show c.1 = x + d from congrArg Prod.fst e) ▸ (mem_product.1 (Finsupp.support_onFinset_subset hc)).1
  have := hb (φ.embDomain ι)
  --> this : b * normSquared (Finsupp.embDomain ι φ) ≤ energy (Finsupp.embDomain ι φ)
  rw [Lower.energy_eq, hops _ (by simp), hops _ (by simp), hops _ (by simp)] at this
  --> this : … ≤ 2 * (∑ x ∈ B with x + (1, 0) ∈ B, h (1, 0) x + ∑ x ∈ B with x + (0, 1) ∈ B, h (0, 1) x + thirdHopping * ∑ x ∈ B with x + (1, 1) ∈ B, h (1, 1) x)
  refine le_of_eq_of_le (congrArg _ ?_) this
  --> ⊢ ∑ x ∈ B, ∑ τ, Ψ x τ ^ 2 = normSquared (Finsupp.embDomain ι φ)
  simp only [normSquared, sq, sums]
  --> ⊢ ∑ x ∈ B, ∑ x_1, Ψ x x_1 * Ψ x x_1 = ∑ x ∈ B, ∑ τ, Ψ x τ * (Finsupp.embDomain ι φ) (ι (x, τ))
  exact sum_congr rfl fun x hx => by simp [φ, hx]

def box (M : ℕ) : Finset Site := Icc 0 (M : ℤ) ×ˢ Icc 0 (M : ℤ)

lemma box_card (M : ℕ) {i j : ℤ} (hi : 0 ≤ i) (hj : 0 ≤ j) :
    #{x ∈ box M | x + (i, j) ∈ box M} = (M - i + 1).toNat * (M - j + 1).toNat := by
  rw [show {x ∈ box M | x + (i, j) ∈ box M} = Icc 0 (M - i) ×ˢ Icc 0 (M - j) by
    ext x; simp only [box, mem_filter, mem_product, mem_Icc, Prod.fst_add, Prod.snd_add]; /-> x : ℤ × ℤ  ⊢ ((0 ≤ x.1 ∧ x.1 ≤ ↑M) ∧ 0 ≤ x.2 ∧ x.2 ≤ ↑M) ∧ (0 ≤ x.1 + i ∧ x.1 + i ≤ ↑M) ∧ 0 ≤ x.2 + j ∧ x.2 + j ≤ ↑M ↔ (0 ≤ x.1 ∧ x.1 ≤ ↑M - i) ∧ 0 ≤ x.2 ∧ x.2 ≤ ↑M - j -/ omega]
  --> ⊢ #(Icc 0 (↑M - i) ×ˢ Icc 0 (↑M - j)) = (↑M - i + 1).toNat * (↑M - j + 1).toNat
  simp only [card_product, Int.card_Icc, sub_zero]

/-- If the hole can be spread over any box with the same norm and hopping at each site, then these obey the claimed bound. -/
lemma claim_uniform {b} (hb : Claim b) (ν : ℝ) (h : Site → ℝ)
    (state : ∀ B : Finset Site, ∃ (Λ : Finset Site) (Ψ : Site → (Λ → Fin 2) → ℂ), (∀ x ∈ B, (∑ τ, Ψ x τ * conj (Ψ x τ)).re = 2 ^ Λ.card * ν) ∧
      ∀ d ∈ ({(1, 0), (0, 1), (1, 1)} : Finset Site), ∀ x ∈ B, x + d ∈ B → ∃ (hx : x ∈ Λ) (hy : x + d ∈ Λ),
        (∑ τ, Ψ x τ * conj (Ψ (x + d) (τ ∘ Equiv.swap ⟨x, hx⟩ ⟨x + d, hy⟩))).re = 2 ^ Λ.card * h d) :
    b * ν ≤ 2 * (h (1, 0) + h (0, 1) + thirdHopping * h (1, 1)) := by
  let f := fun r : ℝ => 2 * (r * h (1, 0) + r * h (0, 1) + thirdHopping * (r * r * h (1, 1)))
  suffices ∀ M : ℕ, b * ν ≤ f (M / (M + 1)) by
    --> this : ∀ (M : ℕ), b * ν ≤ f (↑M / (↑M + 1))
    simpa [f] using ge_of_tendsto' (((by fun_prop : Continuous f).tendsto 1).comp (tendsto_natCast_div_add_atTop (1 : ℝ))) this
  intro M
  --> M : ℕ
  obtain ⟨Λ, Ψ, h0, h1⟩ := state (box M)
  --> Λ : Finset Site;  Ψ : Site → (↥Λ → Fin 2) → ℂ
  --> h0 : ∀ x ∈ box M, (∑ τ, Ψ x τ * (starRingEnd ℂ) (Ψ x τ)).re = 2 ^ #Λ * ν
  --> h1 : ∀ d ∈ {(1, 0), (0, 1), (1, 1)}, ∀ x ∈ box M, x + d ∈ box M → ∃ (hx : x ∈ Λ) (hy : x + d ∈ Λ), (∑ τ, Ψ x τ * (starRingEnd ℂ) (Ψ (x + d) (τ ∘ ⇑(Equiv.swap ⟨x, hx⟩ ⟨x + d, hy⟩)))).re = 2 ^ #Λ * h d
  let g := fun d x => if e : x ∈ Λ ∧ x + d ∈ Λ then ∑ τ, (Ψ x τ).re * (Ψ (x + d) (τ ∘ Equiv.swap ⟨x, e.1⟩ ⟨x + d, e.2⟩)).re else 0
  have A := claim_real hb (box M) Λ (fun x τ => (Ψ x τ).re) g fun d hd x hx hy => by
    --> d : Site;  hd : d ∈ {(1, 0), (0, 1), (1, 1)};  x : Site;  hx : x ∈ box M;  hy : x + d ∈ box M
    --> ⊢ ∃ (hx : x ∈ Λ) (hy : x + d ∈ Λ), ∑ τ, (Ψ x τ).re * (Ψ (x + d) (τ ∘ ⇑(Equiv.swap ⟨x, hx⟩ ⟨x + d, hy⟩))).re = g d x
    obtain ⟨p, q, -⟩ := h1 d hd x hx hy
    --> p : x ∈ Λ;  q : x + d ∈ Λ
    exact ⟨p, q, by simp [g, p, q]⟩
  --> A : b * ∑ x ∈ box M, ∑ τ, (Ψ x τ).re ^ 2 ≤ 2 * (∑ x ∈ box M with x + (1, 0) ∈ box M, g (1, 0) x + ∑ x ∈ box M with x + (0, 1) ∈ box M, g (0, 1) x + thirdHopping * ∑ x ∈ box M with x + (1, 1) ∈ box M, g (1, 1) x)
  have C := claim_real hb (box M) Λ (fun x τ => (Ψ x τ).im) (fun d x => 2 ^ Λ.card * h d - g d x) fun d hd x hx hy => by
    --> d : Site;  hd : d ∈ {(1, 0), (0, 1), (1, 1)};  x : Site;  hx : x ∈ box M;  hy : x + d ∈ box M
    --> ⊢ ∃ (hx : x ∈ Λ) (hy : x + d ∈ Λ), ∑ τ, (Ψ x τ).im * (Ψ (x + d) (τ ∘ ⇑(Equiv.swap ⟨x, hx⟩ ⟨x + d, hy⟩))).im = 2 ^ #Λ * h d - g d x
    obtain ⟨p, q, e⟩ := h1 d hd x hx hy
    --> p : x ∈ Λ;  q : x + d ∈ Λ
    --> e : (∑ τ, Ψ x τ * (starRingEnd ℂ) (Ψ (x + d) (τ ∘ ⇑(Equiv.swap ⟨x, p⟩ ⟨x + d, q⟩)))).re = 2 ^ #Λ * h d
    exact ⟨p, q, by simp [g, p, q, ← e, sum_add_distrib]⟩
  --> C : b * ∑ x ∈ box M, ∑ τ, (Ψ x τ).im ^ 2 ≤ 2 * (∑ x ∈ box M with x + (1, 0) ∈ box M, (2 ^ #Λ * h (1, 0) - g (1, 0) x) + ∑ x ∈ box M with x + (0, 1) ∈ box M, (2 ^ #Λ * h (0, 1) - g (0, 1) x) + thirdHopping * ∑ x ∈ box M with x + (1, 1) ∈ box M, (2 ^ #Λ * h (1, 1) - g (1, 1) x))
  have D : ∑ x ∈ box M, ∑ τ, (Ψ x τ).re ^ 2 + ∑ x ∈ box M, ∑ τ, (Ψ x τ).im ^ 2 = (M + 1) * (M + 1) * (2 ^ Λ.card * ν) := by
    rw [← sum_add_distrib, sum_congr rfl fun x hx => Eq.trans (by simp [sum_add_distrib, sq]) (h0 x hx), sum_const, box, card_product]
    --> ⊢ (#(Icc 0 ↑M) * #(Icc 0 ↑M)) • (2 ^ #Λ * ν) = (↑M + 1) * (↑M + 1) * (2 ^ #Λ * ν)
    simp
  simp only [sum_sub_distrib, sum_const, box_card M le_rfl zero_le_one, box_card M zero_le_one le_rfl, box_card M zero_le_one zero_le_one,
    sub_add_cancel, sub_zero, Int.toNat_natCast, Int.toNat_natCast_add_one, nsmul_eq_mul] at C
  --> C : … ≤ 2 * (↑(M * (M + 1)) * (2 ^ #Λ * h (1, 0)) - ∑ x ∈ box M with x + (1, 0) ∈ box M, g (1, 0) x + (↑((M + 1) * M) * (2 ^ #Λ * h (0, 1)) - ∑ x ∈ box M with x + (0, 1) ∈ box M, g (0, 1) x) + thirdHopping * (↑(M * M) * (2 ^ #Λ * h (1, 1)) - ∑ x ∈ box M with x + (1, 1) ∈ box M, g (1, 1) x))
  push_cast at C
  --> C : … ≤ 2 * (↑M * (↑M + 1) * (2 ^ #Λ * h (1, 0)) - … + ((↑M + 1) * ↑M * (2 ^ #Λ * h (0, 1)) - …) + thirdHopping * (↑M * ↑M * (2 ^ #Λ * h (1, 1)) - …))
  refine le_of_mul_le_mul_left ?_ (by positivity : (0 : ℝ) < (M + 1) * (M + 1) * 2 ^ Λ.card)
  --> ⊢ (↑M + 1) * (↑M + 1) * 2 ^ #Λ * (b * ν) ≤ (↑M + 1) * (↑M + 1) * 2 ^ #Λ * f (↑M / (↑M + 1))
  have : (M + 1) * (M + 1) * 2 ^ Λ.card * f (M / (M + 1)) = 2 ^ Λ.card * 2 * (M * (M + 1) * (h (1, 0) + h (0, 1)) + thirdHopping * M * M * h (1, 1)) := by
    simp only [f]; /-> ⊢ (↑M + 1) * (↑M + 1) * 2 ^ #Λ * (2 * (↑M / (↑M + 1) * h (1, 0) + ↑M / (↑M + 1) * h (0, 1) + thirdHopping * (↑M / (↑M + 1) * (↑M / (↑M + 1)) * h (1, 1)))) = … -/ field_simp
  linarith [congrArg (b * ·) D]

/-! ## Turning each spin by its own unitary matrix -/

abbrev U2 := Matrix.unitaryGroup (Fin 2) ℂ

def rotate {ι} [Fintype ι] [DecidableEq ι] (U : ι → U2) (c : (ι → Fin 2) → ℂ) (σ : ι → Fin 2) : ℂ :=
  ∑ τ, c τ * ∏ i, (U i).1 (σ i) (τ i)

lemma rotate_inner {ι} [Fintype ι] [DecidableEq ι] (U V : ι → U2) (c c') (π : ι ≃ ι) :
    ∑ σ, rotate U c σ * conj (rotate V c' (σ ∘ π)) = ∑ τ, ∑ τ', c τ * conj (c' τ') * ∏ i, ((V i)⁻¹ * U (π i)).1 (τ' i) (τ (π i)) := by
  simp only [rotate, map_sum, sum_mul_sum]
  --> ⊢ ∑ σ, ∑ i, ∑ j, (c i * ∏ i_1, ↑(U i_1) (σ i_1) (i i_1)) * (starRingEnd ℂ) (c' j * ∏ i, ↑(V i) ((σ ∘ ⇑π) i) (j i)) = …
  rw [sum_comm]; refine sum_congr rfl fun τ _ => ?_
  --> τ : ι → Fin 2;  x✝ : τ ∈ univ
  --> ⊢ ∑ x, ∑ j, (c τ * ∏ i, ↑(U i) (x i) (τ i)) * (starRingEnd ℂ) (c' j * ∏ i, ↑(V i) ((x ∘ ⇑π) i) (j i)) = …
  rw [sum_comm]; refine sum_congr rfl fun τ' _ => ?_
  --> τ' : ι → Fin 2;  x✝ : τ' ∈ univ
  --> ⊢ ∑ x, (c τ * ∏ i, ↑(U i) (x i) (τ i)) * (starRingEnd ℂ) (c' τ' * ∏ i, ↑(V i) ((x ∘ ⇑π) i) (τ' i)) = …
  have : ∀ (A B : U2) s t, (A⁻¹ * B).1 s t = ∑ r, conj (A.1 r s) * B.1 r t := fun _ _ _ _ => rfl
  simp only [this]
  --> ⊢ … = c τ * (starRingEnd ℂ) (c' τ') * ∏ x, ∑ r, (starRingEnd ℂ) (↑(V x) r (τ' x)) * ↑(U (π x)) r (τ (π x))
  rw [Fintype.prod_sum, mul_sum]
  --> ⊢ … = ∑ i, c τ * (starRingEnd ℂ) (c' τ') * ∏ i_1, (starRingEnd ℂ) (↑(V i_1) (i i_1) (τ' i_1)) * ↑(U (π i_1)) (i i_1) (τ (π i_1))
  refine Fintype.sum_bijective (· ∘ π) (π.symm.arrowCongr (.refl _)).bijective _ _ fun σ => ?_
  --> σ : ι → Fin 2
  --> ⊢ (c τ * ∏ i, ↑(U i) (σ i) (τ i)) * (starRingEnd ℂ) (c' τ' * ∏ i, ↑(V i) ((σ ∘ ⇑π) i) (τ' i)) = c τ * (starRingEnd ℂ) (c' τ') * ∏ i, (starRingEnd ℂ) (↑(V i) ((σ ∘ ⇑π) i) (τ' i)) * ↑(U (π i)) ((σ ∘ ⇑π) i) (τ (π i))
  rw [← π.prod_comp]
  --> ⊢ (c τ * ∏ i, ↑(U (π i)) (σ (π i)) (τ (π i))) * … = …
  simp only [map_mul, map_prod, prod_mul_distrib, Function.comp]
  --> ⊢ … * ((starRingEnd ℂ) (c' τ') * ∏ x, (starRingEnd ℂ) (↑(V x) (σ (π x)) (τ' x))) = c τ * (starRingEnd ℂ) (c' τ') * ((∏ x, (starRingEnd ℂ) (↑(V x) (σ (π x)) (τ' x))) * ∏ i, ↑(U (π i)) (σ (π i)) (τ (π i)))
  ring

lemma rotate_norm {ι} [Fintype ι] [DecidableEq ι] (U : ι → U2) (c) : ∑ σ, rotate U c σ * conj (rotate U c σ) = ∑ τ, c τ * conj (c τ) :=
  (rotate_inner U U c c (.refl _)).trans (by simp [Matrix.one_apply, prod_boole, ← funext_iff])

def spiralAt (R : U2) (Λ : Finset Site) (x : Site) (i : Λ) : U2 := if i.1 = x then 1 else R ^ (i.1.1 + i.1.2)

lemma rotate_hop (R : U2) {Λ : Finset Site} {x y : Λ} (hxy : x ≠ y) (c c' : Spins → ℂ) (hc : Ignores c x) (hc' : Ignores c' y) :
    ∑ σ, rotate (spiralAt R Λ x) (c ∘ extend Λ) σ * conj (rotate (spiralAt R Λ y) (c' ∘ extend Λ) (σ ∘ Equiv.swap x y)) =
      2 ^ Λ.card * mean Λ fun σ => 2 * ((R ^ (y.1.1 + y.1.2 - (x.1.1 + x.1.2))).1 (σ x) (σ y) * (c σ * conj (c' σ))) := by
  have ne : y.1 ≠ x.1 := fun e => hxy (Subtype.ext e.symm)
  have key : ∀ i, (spiralAt R Λ y i)⁻¹ * spiralAt R Λ x (Equiv.swap x y i) = if i = x then R ^ (y.1.1 + y.1.2 - (x.1.1 + x.1.2)) else 1 := fun i => by
    --> i : ↥Λ
    --> ⊢ (spiralAt R Λ (↑y) i)⁻¹ * spiralAt R Λ (↑x) ((Equiv.swap x y) i) = if i = x then R ^ … else 1
    by_cases h1 : i = x
    --> h1 : i = x
    · simp only [h1, spiralAt, Equiv.swap_apply_left, ne, ne.symm, if_true, if_false]; /-> ⊢ (R ^ ((↑x).1 + (↑x).2))⁻¹ * R ^ ((↑y).1 + (↑y).2) = R ^ ((↑y).1 + (↑y).2 - ((↑x).1 + (↑x).2)) -/ group
    --> h1 : ¬i = x
    by_cases h2 : i = y
    --> h2 : i = y
    · simp [h2, spiralAt, hxy.symm]
    --> h2 : ¬i = y
    · simp [spiralAt, Equiv.swap_apply_of_ne_of_ne h1 h2, h1, h2]
  generalize R ^ (y.1.1 + y.1.2 - (x.1.1 + x.1.2)) = Q at key
  --> Q : ↥U2
  --> key : ∀ (i : ↥Λ), (spiralAt R Λ (↑y) i)⁻¹ * spiralAt R Λ (↑x) ((Equiv.swap x y) i) = if i = x then Q else 1
  --> ⊢ … = 2 ^ #Λ * mean Λ fun σ => 2 * (↑Q (σ ↑x) (σ ↑y) * (c σ * (starRingEnd ℂ) (c' σ)))
  have := mean_site x.2 (F := fun t σ => Q.1 t (σ y) * (c σ * conj (c' (Function.update σ x t)))) fun t σ σ' h => by
    --> t : Fin 2;  σ σ' : Spins;  h : ∀ (y : Site), y ≠ ↑x → σ y = σ' y
    --> ⊢ (fun σ => ↑Q t (σ ↑y) * (c σ * (starRingEnd ℂ) (c' (Function.update σ (↑x) t)))) σ = (fun σ => ↑Q t (σ ↑y) * (c σ * (starRingEnd ℂ) (c' (Function.update σ (↑x) t)))) σ'
    have : Function.update σ x t = Function.update σ' x t := funext fun z => by by_cases e : z = x <;> simp [e, h]
    simp only [h y ne, hc σ σ' h, this]
  --> this : (mean Λ fun σ => 2 * (↑Q (σ ↑x) (σ ↑y) * (c σ * (starRingEnd ℂ) (c' (Function.update σ (↑x) (σ ↑x)))))) = mean Λ fun σ => ∑ t, ↑Q t (σ ↑y) * (c σ * (starRingEnd ℂ) (c' (Function.update σ (↑x) t)))
  simp only [Function.update_eq_self] at this
  --> this : (mean Λ fun σ => 2 * (↑Q (σ ↑x) (σ ↑y) * (c σ * (starRingEnd ℂ) (c' σ)))) = …
  rw [this, mean, mul_div_cancel₀ _ (by simp), rotate_inner]
  --> ⊢ ∑ τ, ∑ τ', (c ∘ extend Λ) τ * (starRingEnd ℂ) ((c' ∘ extend Λ) τ') * ∏ i, ↑((spiralAt R Λ (↑y) i)⁻¹ * spiralAt R Λ (↑x) ((Equiv.swap x y) i)) (τ' i) (τ ((Equiv.swap x y) i)) = ∑ τ, ∑ t, ↑Q t (extend Λ τ ↑y) * (c (extend Λ τ) * (starRingEnd ℂ) (c' (Function.update (extend Λ τ) (↑x) t)))
  refine sum_congr rfl fun τ _ => ?_
  --> τ : ↥Λ → Fin 2;  x✝ : τ ∈ univ
  --> ⊢ ∑ τ', (c ∘ extend Λ) τ * (starRingEnd ℂ) ((c' ∘ extend Λ) τ') * ∏ i, ↑((spiralAt R Λ (↑y) i)⁻¹ * spiralAt R Λ (↑x) ((Equiv.swap x y) i)) (τ' i) (τ ((Equiv.swap x y) i)) = ∑ t, ↑Q t (extend Λ τ ↑y) * (c (extend Λ τ) * (starRingEnd ℂ) (c' (Function.update (extend Λ τ) (↑x) t)))
  simp only [key]
  --> ⊢ ∑ x_1, (c ∘ extend Λ) τ * (starRingEnd ℂ) ((c' ∘ extend Λ) x_1) * ∏ x_2, ↑(if x_2 = x then Q else 1) (x_1 x_2) (τ ((Equiv.swap x y) x_2)) = …
  refine (Fintype.sum_of_injective (Function.update (τ ∘ Equiv.swap x y) x) (Function.update_injective _ _) _ _ (fun τ' h => ?_) fun t => ?_).symm
  --> τ' : ↥Λ → Fin 2;  h : τ' ∉ Set.range (Function.update (τ ∘ ⇑(Equiv.swap x y)) x)
  --> ⊢ (c ∘ extend Λ) τ * (starRingEnd ℂ) ((c' ∘ extend Λ) τ') * ∏ x_1, ↑(if x_1 = x then Q else 1) (τ' x_1) (τ ((Equiv.swap x y) x_1)) = 0
  · obtain ⟨i, hi, e⟩ : ∃ i ≠ x, τ' i ≠ τ (Equiv.swap x y i) := by
      by_contra! c
      --> hc : Ignores c✝ ↑x
      --> this : (mean Λ fun σ => 2 * (↑Q (σ ↑x) (σ ↑y) * (c✝ σ * (starRingEnd ℂ) (c' σ)))) = mean Λ fun σ => ∑ t, ↑Q t (σ ↑y) * (c✝ σ * …)
      --> c : ∀ (i : ↥Λ), i ≠ x → τ' i = τ ((Equiv.swap x y) i)  ⊢ False
      exact h ⟨τ' x, Function.update_eq_iff.2 ⟨rfl, fun i hi => (c i hi).symm⟩⟩
    rw [prod_eq_zero (mem_univ i) (by simp [hi, e]), mul_zero]
  --> t : Fin 2
  --> ⊢ … = (c ∘ extend Λ) τ * (starRingEnd ℂ) ((c' ∘ extend Λ) (Function.update (τ ∘ ⇑(Equiv.swap x y)) x t)) * ∏ x_1, ↑(if x_1 = x then Q else 1) (Function.update (τ ∘ ⇑(Equiv.swap x y)) x t x_1) (τ ((Equiv.swap x y) x_1))
  · rw [Fintype.prod_eq_single x fun i hi => by simp [hi]]
    --> ⊢ … = … * ↑(if x = x then Q else 1) (Function.update (τ ∘ ⇑(Equiv.swap x y)) x t x) (τ ((Equiv.swap x y) x))
    have : c' (Function.update (extend Λ τ) x t) = c' (extend Λ (Function.update (τ ∘ Equiv.swap x y) x t)) := hc' _ _ fun z hz => by
      --> z : Site;  hz : z ≠ ↑y
      --> ⊢ Function.update (extend Λ τ) (↑x) t z = extend Λ (Function.update (τ ∘ ⇑(Equiv.swap x y)) x t) z
      by_cases e : z = x
      --> e : z = ↑x
      · simp [e]
      --> e : ¬z = ↑x
      rw [extend_update _ _ _ _ e, Function.update_of_ne e]
      --> ⊢ extend Λ τ z = extend Λ (τ ∘ ⇑(Equiv.swap x y)) z
      unfold extend; split_ifs
      --> h✝ : z ∈ Λ  ⊢ τ ⟨z, h✝⟩ = (τ ∘ ⇑(Equiv.swap x y)) ⟨z, h✝⟩
      exacts [congrArg τ (Equiv.swap_apply_of_ne_of_ne (fun h => e (congrArg Subtype.val h)) fun h => hz (congrArg Subtype.val h)).symm, rfl]
    simp [this, mul_comm]

end Upper
end

/-! ## Contracting the matrix product state -/

open Finset ComplexConjugate

noncomputable section
namespace Upper
open Numerics

def A (p t a b : ℕ) : ℂ := ⟨tensor p t a b 0, tensor p t a b 1⟩
def W (k u v p t : ℕ) : ℂ := ⟨siteWeight k u v p t 0, siteWeight k u v p t 1⟩
def G (k u v p a b : ℕ) : ℂ := ⟨guess k u v p a b 0, guess k u v p a b 1⟩

def step (k u v p : ℕ) (E : ℕ → ℕ → ℂ) (a b : ℕ) : ℂ :=
  ∑ t ∈ range 2, ∑ j ∈ range (bond (p - lag k)), (∑ i ∈ range (bond p), W k u v p t * A p t i a * E i j) * conj (A (p - lag k) t j b)

def contraction (k u v : ℕ) : ℕ → ℕ → ℕ → ℂ
  | 0 => fun _ _ => 1
  | p + 1 => step k u v p (contraction k u v p)

def spin (t : ℕ) : ℝ := 1 - 2 * t
def phase (θ : ℝ) : ℂ := Complex.exp (θ * Complex.I)
def size (k u v p t : ℕ) : ℝ :=
  if k ≠ 0 ∧ p = holeAt 0 then if t = u then 1 else 0 else if k ≠ 0 ∧ p = holeAt k then if t = v then 1 else 0 else 0.5

lemma W_eq (k u v p t) : W k u v p t = size k u v p t * phase (spin t * (spin v * gateField k p - spin u * gateField 0 p)) := by
  apply Complex.ext <;>
  simp only [phase, Complex.re_ofReal_mul, Complex.im_ofReal_mul, Complex.exp_ofReal_mul_I_re, Complex.exp_ofReal_mul_I_im, W, siteWeight, size, spin,
    Nat.cast_ite, Nat.cast_one, Nat.cast_zero, if_true, one_ne_zero, if_false]

lemma miss_ge (k u v p) : ∑ a ∈ range (bond (p + 1)), ∑ b ∈ range (bond (p - lag k + 1)), ‖step k u v p (G k u v p) a b - G k u v (p + 1) a b‖ ≤ miss k u v p :=
  sum_le_sum fun a _ => sum_le_sum fun b _ => (Complex.norm_le_abs_re_add_abs_im _).trans_eq (by
    simp only [step, W, A, G, Complex.sub_re, Complex.sub_im, Complex.re_sum, Complex.im_sum, Complex.mul_re, Complex.mul_im, Complex.conj_re, Complex.conj_im,
      if_true, one_ne_zero, if_false, mul_neg, sub_neg_eq_add, neg_add_eq_sub])

def Bounded (m n : ℕ) (F : ℕ → ℕ → ℂ) (c : ℝ) : Prop := ∀ x y : ℕ → ℂ,
  ‖∑ a ∈ range m, ∑ b ∈ range n, x a * conj (y b) * F a b‖ ≤ c * (∑ a ∈ range m, Complex.normSq (x a) + ∑ b ∈ range n, Complex.normSq (y b)) / 2

/-- The product of the first `p` matrices, for the spins `s` along the chain. -/
def row (s : ℕ → Fin 2) : ℕ → ℕ → ℂ
  | 0 => fun _ => 1
  | p + 1 => fun b => ∑ a ∈ range (bond p), row s p a * A p (s p) a b

lemma A_idle {p} (h : active p ≠ 1) (t a b) : A p t a b = if a = b then 1 else 0 := by
  by_cases e : a = b <;> apply Complex.ext <;> norm_num [A, tensor, tensorWhole, h, e]

lemma row_congr {s s' : ℕ → Fin 2} {p} (h : ∀ q < p, active q = 1 → s q = s' q) : row s p = row s' p := by
  induction p with
  --> h : ∀ q < 0, active q = 1 → s q = s' q  ⊢ row s 0 = row s' 0
  | zero => rfl
  | succ p ih =>
    --> ih : (∀ q < p, active q = 1 → s q = s' q) → row s p = row s' p
    --> h : ∀ q < p + 1, active q = 1 → s q = s' q  ⊢ row s (p + 1) = row s' (p + 1)
    rw [row, row, ih fun q hq => h q (by omega)]
    --> ⊢ (fun b => ∑ a ∈ range (bond p), row s' p a * A p (↑(s p)) a b) = fun b => ∑ a ∈ range (bond p), row s' p a * A p (↑(s' p)) a b
    by_cases e : active p = 1
    --> e : active p = 1
    · rw [h p (by omega) e]
    --> e : ¬active p = 1
    · simp only [A_idle e]

def pos (p : ℕ) : Site := ((chainX p : ℤ) - middle, (chainY p : ℤ) - middle)
def hopBy (k : ℕ) : Site := ((k % 2 : ℕ), (k / 2 : ℕ))
def gate (m : ℕ) : Site := ((gateX m : ℤ) - middle, (gateY m : ℤ) - middle)
def along (x : Site) (σ : Spins) (p : ℕ) : Fin 2 := σ (x + pos p)

def coupling (z : Site) : ℝ := ∑ m ∈ range gates, if z = gate m then gateAngle m else 0
def angle (Λ : Finset Site) (x : Site) (σ : Spins) : ℝ :=
  ∑ i ∈ Λ.erase x, ∑ j ∈ Λ.erase x, coupling (j - i) * spin (σ i) * spin (σ j)

/-- The trial state's amplitude, with the hole at `x`, before the spiral turns the spins. -/
def trial (Λ : Finset Site) (x : Site) (σ : Spins) : ℂ := phase (angle Λ x σ) * row (along x σ) chain 0

variable (H : Facts)
include H

lemma stretch_le {p} (hp : p < chain) (x : ℕ → ℂ) :
    ∑ t ∈ range 2, ∑ b ∈ range (bond (p + 1)), Complex.normSq (∑ a ∈ range (bond p), x a * A p t a b) ≤
      2 * stretch p * ∑ a ∈ range (bond p), Complex.normSq (x a) := by
  let y := fun i => if i % 2 = 0 then (x (i / 2)).re else (x (i / 2)).im
  have h := (H.stretches p hp).2 y
  simp only [mul_sub, sub_mul, sum_sub_distrib, sub_nonneg] at h
  --> h : ∑ x ∈ range (bond p * 2), ∑ x_1 ∈ range (bond p * 2), (y x * ∑ t ∈ range 2, ∑ b ∈ range (bond (p + 1)), ∑ e ∈ range 2, flat p x t b e * flat p x_1 t b e) * y x_1 ≤ ∑ x ∈ range (bond p * 2), ∑ x_1 ∈ range (bond p * 2), (y x * if x = x_1 then 2 * stretch p else 0) * y x_1
  have pairs : ∀ f : ℕ → ℝ, ∑ i ∈ range (bond p * 2), f i = ∑ a ∈ range (bond p), (f (2 * a) + f (2 * a + 1)) := fun f => by
    --> f : ℕ → ℝ  ⊢ ∑ i ∈ range (bond p * 2), f i = ∑ a ∈ range (bond p), (f (2 * a) + f (2 * a + 1))
    simpa [Nat.div_add_mod, sum_range_succ] using Lower.sum_range_mul (bond p) 2 fun a e => f (2 * a + e)
  have odd : ∀ a, (2 * a + 1) / 2 = a := by omega
  refine le_of_eq_of_le ?_ (h.trans_eq ?_)
  --> ⊢ … = ∑ x ∈ range (bond p * 2), ∑ x_1 ∈ range (bond p * 2), (y x * ∑ t ∈ range 2, ∑ b ∈ range (bond (p + 1)), ∑ e ∈ range 2, flat p x t b e * flat p x_1 t b e) * y x_1
  · trans ∑ t ∈ range 2, ∑ b ∈ range (bond (p + 1)), ∑ e ∈ range 2, (∑ i ∈ range (bond p * 2), y i * flat p i t b e) ^ 2
    --> ⊢ … = ∑ t ∈ range 2, ∑ b ∈ range (bond (p + 1)), ∑ e ∈ range 2, (∑ i ∈ range (bond p * 2), y i * flat p i t b e) ^ 2
    · refine sum_congr rfl fun t _ => sum_congr rfl fun b _ => ?_
      --> t : ℕ;  x✝¹ : t ∈ range 2;  b : ℕ;  x✝ : b ∈ range (bond (p + 1))
      --> ⊢ Complex.normSq (∑ a ∈ range (bond p), x a * A p t a b) = ∑ e ∈ range 2, (∑ i ∈ range (bond p * 2), y i * flat p i t b e) ^ 2
      simp [sum_range_succ, pairs, y, flat, odd, Complex.normSq_apply, A, sq, sub_eq_add_neg]
    --> ⊢ ∑ t ∈ range 2, ∑ b ∈ range (bond (p + 1)), ∑ e ∈ range 2, (∑ i ∈ range (bond p * 2), y i * flat p i t b e) ^ 2 = …
    · generalize range (bond p * 2) = S
      --> S : Finset ℕ
      --> ⊢ ∑ t ∈ range 2, ∑ b ∈ range (bond (p + 1)), ∑ e ∈ range 2, (∑ i ∈ S, y i * flat p i t b e) ^ 2 = ∑ x ∈ S, ∑ x_1 ∈ S, …
      simp only [sq, sum_mul_sum]
      --> ⊢ ∑ x ∈ range 2, ∑ x_1 ∈ range (bond (p + 1)), ∑ x_2 ∈ range 2, ∑ i ∈ S, ∑ j ∈ S, y i * flat p i x x_1 x_2 * (y j * flat p j x x_1 x_2) = …
      simp only [mul_sum, sum_mul, sum_comm (s := S) (t := range _)]
      --> ⊢ … = ∑ x ∈ range 2, ∑ x_1 ∈ range (bond (p + 1)), ∑ y_1 ∈ range 2, ∑ x_2 ∈ S, ∑ x_3 ∈ S, y x_2 * (flat p x_2 x x_1 y_1 * flat p x_3 x x_1 y_1) * y x_3
      iterate 5 refine sum_congr rfl fun _ _ => ?_
      --> x✝⁸ : x✝⁹ ∈ range 2;  x✝⁶ : x✝⁷ ∈ range (bond (p + 1));  x✝⁴ : x✝⁵ ∈ range 2;  x✝² : x✝³ ∈ S
      --> x✝ : x✝¹ ∈ S
      --> ⊢ y x✝³ * flat p x✝³ x✝⁹ x✝⁷ x✝⁵ * (y x✝¹ * flat p x✝¹ x✝⁹ x✝⁷ x✝⁵) = y x✝³ * (flat p x✝³ x✝⁹ x✝⁷ x✝⁵ * flat p x✝¹ x✝⁹ x✝⁷ x✝⁵) * y x✝¹
      ring
  --> ⊢ ∑ x ∈ range (bond p * 2), ∑ x_1 ∈ range (bond p * 2), (y x * if x = x_1 then 2 * stretch p else 0) * y x_1 = …
  · rw [sum_congr rfl (g := fun i => y i * (2 * stretch p) * y i) fun i hi => by simp [mem_range.1 hi], pairs, mul_sum]
    --> ⊢ ∑ a ∈ range (bond p), (y (2 * a) * (2 * stretch p) * y (2 * a) + y (2 * a + 1) * (2 * stretch p) * y (2 * a + 1)) = ∑ i ∈ range (bond p), 2 * stretch p * Complex.normSq (x i)
    exact sum_congr rfl fun a _ => by simp [y, odd, Complex.normSq_apply]; /-> a : ℕ;  x✝ : a ∈ range (bond p)  ⊢ (x a).re * (2 * stretch p) * (x a).re + (x a).im * (2 * stretch p) * (x a).im = 2 * stretch p * ((x a).re * (x a).re + (x a).im * (x a).im) -/ ring

lemma bond_lag (p d) : bond (p + 1 - d) = bond (p - d + 1) := by
  by_cases h : d ≤ p
  --> h : d ≤ p
  · congr 1; /-> ⊢ p + 1 - d = p - d + 1 -/ omega
  --> h : ¬d ≤ p
  · rw [show p + 1 - d = 0 by omega, show p - d = 0 by omega, H.chainEnds.1, H.chainEnds.2.1]

lemma drift_bound (k u v) {p} (hp : p ≤ chain) : ∀ F, ∀ c ≥ 0, Bounded (bond p) (bond (p - lag k)) F c →
    ‖∑ a ∈ range (bond p), ∑ b ∈ range (bond (p - lag k)), (contraction k u v p a b - G k u v p a b) * F a b‖ ≤ c * drift k u v p := by
  induction p with
  | zero =>
    --> hp : 0 ≤ chain
    --> ⊢ ∀ (F : ℕ → ℕ → ℂ), ∀ c ≥ 0, Bounded (bond 0) (bond (0 - lag k)) F c → ‖∑ a ∈ range (bond 0), ∑ b ∈ range (bond (0 - lag k)), (contraction k u v 0 a b - G k u v 0 a b) * F a b‖ ≤ c * drift k u v 0
    have : ∀ a b, G k u v 0 a b = 1 := fun a b => by apply Complex.ext <;> simp [G, guess]
    rw [drift]; /-> ⊢ ∀ (F : ℕ → ℕ → ℂ), ∀ c ≥ 0, … → … ≤ c * if 0 = 0 then 0 else ↑(if 0 - 1 = holeAt 0 ∨ 0 - 1 = holeAt k then 2 else 1) * max (stretch (0 - 1)) (stretch (0 - 1 - lag k)) * drift k u v (0 - 1) + miss k u v (0 - 1) -/ simp [contraction, this]
  | succ p ih =>
    --> ih : p ≤ chain → ∀ (F : ℕ → ℕ → ℂ), ∀ c ≥ 0, Bounded (bond p) (bond (p - lag k)) F c → ‖∑ a ∈ range (bond p), ∑ b ∈ range (bond (p - lag k)), (contraction k u v p a b - G k u v p a b) * F a b‖ ≤ c * drift k u v p
    --> hp : p + 1 ≤ chain
    --> ⊢ ∀ (F : ℕ → ℕ → ℂ), ∀ c ≥ 0, Bounded (bond (p + 1)) (bond (p + 1 - lag k)) F c → ‖∑ a ∈ range (bond (p + 1)), ∑ b ∈ range (bond (p + 1 - lag k)), (contraction k u v (p + 1) a b - G k u v (p + 1) a b) * F a b‖ ≤ c * drift k u v (p + 1)
    intro F c hc hF
    --> F : ℕ → ℕ → ℂ;  c : ℝ;  hc : c ≥ 0;  hF : Bounded (bond (p + 1)) (bond (p + 1 - lag k)) F c
    rw [bond_lag H] at hF ⊢
    --> hF : Bounded (bond (p + 1)) (bond (p - lag k + 1)) F c
    --> ⊢ ‖∑ a ∈ range (bond (p + 1)), ∑ b ∈ range (bond (p - lag k + 1)), …‖ ≤ c * drift k u v (p + 1)
    rw [drift]
    --> ⊢ … ≤ c * if p + 1 = 0 then 0 else ↑(if p + 1 - 1 = holeAt 0 ∨ p + 1 - 1 = holeAt k then 2 else 1) * max (stretch (p + 1 - 1)) (stretch (p + 1 - 1 - lag k)) * drift k u v (p + 1 - 1) + miss k u v (p + 1 - 1)
    simp only [Nat.add_sub_cancel, Nat.succ_ne_zero, if_false]
    --> ⊢ … ≤ c * (↑(if p = holeAt 0 ∨ p = holeAt k then 2 else 1) * max (stretch p) (stretch (p - lag k)) * drift k u v p + miss k u v p)
    generalize hκ : max (stretch p) (stretch (p - lag k)) = κ
    --> κ : ℝ;  hκ : max (stretch p) (stretch (p - lag k)) = κ
    --> ⊢ … ≤ c * (… * κ * drift k u v p + miss k u v p)
    generalize hw : ((if p = holeAt 0 ∨ p = holeAt k then 2 else 1 : ℕ) : ℝ) = w
    --> w : ℝ;  hw : ↑(if p = holeAt 0 ∨ p = holeAt k then 2 else 1) = w
    --> ⊢ … ≤ c * (w * κ * drift k u v p + miss k u v p)
    have κ0 : 0 ≤ κ := hκ ▸ le_max_of_le_left (H.stretches p hp).1.le
    have w0 : 0 ≤ w := hw ▸ Nat.cast_nonneg _
    have small : ∀ t, ‖W k u v p t‖ ≤ w / 2 := fun t => by
      --> t : ℕ  ⊢ ‖W k u v p t‖ ≤ w / 2
      rw [W_eq, norm_mul, phase, Complex.norm_exp_ofReal_mul_I, Complex.norm_real, ← hw, size]
      --> ⊢ ‖if k ≠ 0 ∧ p = holeAt 0 then if t = u then 1 else 0 else if k ≠ 0 ∧ p = holeAt k then if t = v then 1 else 0 else 0.5‖ * 1 ≤ ↑(if p = holeAt 0 ∨ p = holeAt k then 2 else 1) / 2
      split_ifs <;> first | tauto | norm_num
    have hm := miss_ge k u v p
    --> hm : ∑ a ∈ range (bond (p + 1)), ∑ b ∈ range (bond (p - lag k + 1)), ‖step k u v p (G k u v p) a b - G k u v (p + 1) a b‖ ≤ miss k u v p
    have s1 := fun x => (stretch_le H hp x).trans (mul_le_mul_of_nonneg_right (by linarith [le_max_left (stretch p) (stretch (p - lag k))] : _ ≤ 2 * κ)
      (sum_nonneg fun _ _ => Complex.normSq_nonneg _))
    --> s1 : ∀ (x : ℕ → ℂ), ∑ t ∈ range 2, ∑ b ∈ range (bond (p + 1)), Complex.normSq (∑ a ∈ range (bond p), x a * A p t a b) ≤ 2 * κ * ∑ a ∈ range (bond p), Complex.normSq (x a)
    have s2 := fun x => (stretch_le H (by omega : p - lag k < chain) x).trans (mul_le_mul_of_nonneg_right (by linarith [le_max_right (stretch p) (stretch (p - lag k))] : _ ≤ 2 * κ)
      (sum_nonneg fun _ _ => Complex.normSq_nonneg _))
    --> s2 : ∀ (x : ℕ → ℂ), ∑ t ∈ range 2, ∑ b ∈ range (bond (p - lag k + 1)), Complex.normSq (∑ a ∈ range (bond (p - lag k)), x a * A (p - lag k) t a b) ≤ 2 * κ * ∑ a ∈ range (bond (p - lag k)), Complex.normSq (x a)
    have ih := ih (by omega)
    --> ih : ∀ (F : ℕ → ℕ → ℂ), ∀ c ≥ 0, Bounded (bond p) (bond (p - lag k)) F c → ‖∑ a ∈ range (bond p), ∑ b ∈ range (bond (p - lag k)), (contraction k u v p a b - G k u v p a b) * F a b‖ ≤ c * drift k u v p
    have hs := fun E a b => show step k u v p E a b = _ by rw [step]
    --> hs : ∀ (E : ℕ → ℕ → ℂ) (a b : ℕ), step k u v p E a b = ∑ t ∈ range 2, ∑ j ∈ range (bond (p - lag k)), (∑ i ∈ range (bond p), W k u v p t * A p t i a * E i j) * (starRingEnd ℂ) (A (p - lag k) t j b)
    unfold Bounded at ih hF
    --> hF : ∀ (x y : ℕ → ℂ), ‖∑ a ∈ range (bond (p + 1)), ∑ b ∈ range (bond (p - lag k + 1)), x a * (starRingEnd ℂ) (y b) * F a b‖ ≤ c * (∑ a ∈ range (bond (p + 1)), Complex.normSq (x a) + ∑ b ∈ range (bond (p - lag k + 1)), Complex.normSq (y b)) / 2
    --> ih : ∀ (F : ℕ → ℕ → ℂ), ∀ c ≥ 0, (∀ (x y : ℕ → ℂ), ‖∑ a ∈ range (bond p), ∑ b ∈ range (bond (p - lag k)), x a * (starRingEnd ℂ) (y b) * F a b‖ ≤ c * (∑ a ∈ range (bond p), Complex.normSq (x a) + ∑ b ∈ range (bond (p - lag k)), Complex.normSq (y b)) / 2) → …
    generalize range (bond p) = I, range (bond (p - lag k)) = J, range (bond (p + 1)) = I', range (bond (p - lag k + 1)) = J' at *
    --> I J I' J' : Finset ℕ
    --> ih✝ : p ≤ chain → ∀ (F : ℕ → ℕ → ℂ), ∀ c ≥ 0, Bounded (bond p) (bond (p - lag k)) F c → ‖∑ a ∈ I, ∑ b ∈ J, (contraction k u v p a b - G k u v p a b) * F a b‖ ≤ c * drift k u v p
    --> hF : ∀ (x y : ℕ → ℂ), ‖∑ a ∈ I', ∑ b ∈ J', x a * (starRingEnd ℂ) (y b) * F a b‖ ≤ c * (∑ a ∈ I', Complex.normSq (x a) + ∑ b ∈ J', Complex.normSq (y b)) / 2
    --> hm : ∑ a ∈ I', ∑ b ∈ J', ‖step k u v p (G k u v p) a b - G k u v (p + 1) a b‖ ≤ miss k u v p
    --> s1 : ∀ (x : ℕ → ℂ), ∑ t ∈ range 2, ∑ b ∈ I', Complex.normSq (∑ a ∈ I, x a * A p t a b) ≤ 2 * κ * ∑ a ∈ I, Complex.normSq (x a)
    --> s2 : ∀ (x : ℕ → ℂ), ∑ t ∈ range 2, ∑ b ∈ J', Complex.normSq (∑ a ∈ J, x a * A (p - lag k) t a b) ≤ 2 * κ * ∑ a ∈ J, Complex.normSq (x a)
    --> ih : ∀ (F : ℕ → ℕ → ℂ), ∀ c ≥ 0, (∀ (x y : ℕ → ℂ), ‖∑ a ∈ I, ∑ b ∈ J, x a * (starRingEnd ℂ) (y b) * F a b‖ ≤ c * (∑ a ∈ I, Complex.normSq (x a) + ∑ b ∈ J, Complex.normSq (y b)) / 2) → ‖∑ a ∈ I, ∑ b ∈ J, …‖ ≤ c * drift k u v p
    --> hs : ∀ (E : ℕ → ℕ → ℂ) (a b : ℕ), step k u v p E a b = ∑ t ∈ range 2, ∑ j ∈ J, (∑ i ∈ I, W k u v p t * A p t i a * E i j) * …
    --> ⊢ ‖∑ a ∈ I', ∑ b ∈ J', …‖ ≤ …
    let F' := fun i j => ∑ t ∈ range 2, ∑ a ∈ I', ∑ b ∈ J', W k u v p t * A p t i a * conj (A (p - lag k) t j b) * F a b
    have h1 := ih F' (c * (w * κ)) (by positivity) fun x y => by
      --> x y : ℕ → ℂ
      --> ⊢ ‖∑ a ∈ I, ∑ b ∈ J, x a * (starRingEnd ℂ) (y b) * F' a b‖ ≤ c * (w * κ) * (∑ a ∈ I, Complex.normSq (x a) + ∑ b ∈ J, Complex.normSq (y b)) / 2
      trans ‖∑ t ∈ range 2, W k u v p t * ∑ a ∈ I', ∑ b ∈ J', (∑ i ∈ I, x i * A p t i a) * conj (∑ j ∈ J, y j * A (p - lag k) t j b) * F a b‖
      --> ⊢ … ≤ ‖∑ t ∈ range 2, W k u v p t * ∑ a ∈ I', ∑ b ∈ J', (∑ i ∈ I, x i * A p t i a) * (starRingEnd ℂ) (∑ j ∈ J, y j * A (p - lag k) t j b) * F a b‖
      · refine (congrArg _ ?_).le
        --> ⊢ ∑ a ∈ I, ∑ b ∈ J, x a * (starRingEnd ℂ) (y b) * F' a b = ∑ t ∈ range 2, W k u v p t * ∑ a ∈ I', ∑ b ∈ J', (∑ i ∈ I, x i * A p t i a) * (starRingEnd ℂ) (∑ j ∈ J, y j * A (p - lag k) t j b) * F a b
        simp only [map_sum, map_mul, sum_mul_sum]
        --> ⊢ … = ∑ x_1 ∈ range 2, W k u v p x_1 * ∑ x_2 ∈ I', ∑ x_3 ∈ J', (∑ i ∈ I, ∑ j ∈ J, x i * A p x_1 i x_2 * ((starRingEnd ℂ) (y j) * (starRingEnd ℂ) (A (p - lag k) x_1 j x_3))) * F x_2 x_3
        simp only [F', mul_sum, sum_mul, sum_comm (s := I) (t := range 2), sum_comm (s := J) (t := range 2), sum_comm (s := I) (t := I'), sum_comm (s := J) (t := I'),
          sum_comm (s := I) (t := J'), sum_comm (s := J) (t := J')]
        --> ⊢ ∑ x_1 ∈ range 2, ∑ x_2 ∈ I', ∑ y_1 ∈ J', ∑ x_3 ∈ I, ∑ x_4 ∈ J, x x_3 * (starRingEnd ℂ) (y x_4) * (W k u v p x_1 * A p x_1 x_3 x_2 * (starRingEnd ℂ) (A (p - lag k) x_1 x_4 y_1) * F x_2 y_1) = ∑ x_1 ∈ range 2, ∑ x_2 ∈ I', ∑ x_3 ∈ J', ∑ x_4 ∈ I, ∑ i ∈ J, W k u v p x_1 * (x x_4 * A p x_1 x_4 x_2 * ((starRingEnd ℂ) (y i) * (starRingEnd ℂ) (A (p - lag k) x_1 i x_3)) * F x_2 x_3)
        iterate 5 refine sum_congr rfl fun _ _ => ?_
        --> x✝⁸ : x✝⁹ ∈ range 2;  x✝⁶ : x✝⁷ ∈ I';  x✝⁴ : x✝⁵ ∈ J';  x✝² : x✝³ ∈ I;  x✝ : x✝¹ ∈ J
        --> ⊢ x x✝³ * (starRingEnd ℂ) (y x✝¹) * (W k u v p x✝⁹ * A p x✝⁹ x✝³ x✝⁷ * (starRingEnd ℂ) (A (p - lag k) x✝⁹ x✝¹ x✝⁵) * F x✝⁷ x✝⁵) = W k u v p x✝⁹ * (x x✝³ * A p x✝⁹ x✝³ x✝⁷ * ((starRingEnd ℂ) (y x✝¹) * (starRingEnd ℂ) (A (p - lag k) x✝⁹ x✝¹ x✝⁵)) * F x✝⁷ x✝⁵)
        ring
      --> ⊢ ‖∑ t ∈ range 2, W k u v p t * ∑ a ∈ I', ∑ b ∈ J', (∑ i ∈ I, x i * A p t i a) * (starRingEnd ℂ) (∑ j ∈ J, y j * A (p - lag k) t j b) * F a b‖ ≤ …
      · refine (norm_sum_le_of_le _ fun t _ => norm_mul_le_of_le (small t) (hF _ _)).trans ?_
        --> ⊢ ∑ b ∈ range 2, w / 2 * (c * (∑ a ∈ I', Complex.normSq (∑ i ∈ I, x i * A p b i a) + ∑ b_1 ∈ J', Complex.normSq (∑ j ∈ J, y j * A (p - lag k) b j b_1)) / 2) ≤ …
        simp only [← mul_sum, ← sum_div, sum_add_distrib]
        --> ⊢ w / 2 * (c * (∑ x_1 ∈ range 2, ∑ a ∈ I', Complex.normSq (∑ i ∈ I, x i * A p x_1 i a) + ∑ x ∈ range 2, ∑ b ∈ J', Complex.normSq (∑ j ∈ J, y j * A (p - lag k) x j b)) / 2) ≤ …
        linarith [mul_le_mul_of_nonneg_left (add_le_add (s1 x) (s2 y)) (mul_nonneg hc w0)]
    --> h1 : ‖∑ a ∈ I, ∑ b ∈ J, (contraction k u v p a b - G k u v p a b) * F' a b‖ ≤ c * (w * κ) * drift k u v p
    have h2 : ‖∑ a ∈ I', ∑ b ∈ J', (step k u v p (G k u v p) a b - G k u v (p + 1) a b) * F a b‖ ≤ miss k u v p * c := by
      refine le_trans ?_ (mul_le_mul_of_nonneg_right hm hc)
      --> ⊢ … ≤ (∑ a ∈ I', ∑ b ∈ J', ‖step k u v p (G k u v p) a b - G k u v (p + 1) a b‖) * c
      simp only [sum_mul]
      --> ⊢ … ≤ ∑ x ∈ I', ∑ i ∈ J', ‖step k u v p (G k u v p) x i - G k u v (p + 1) x i‖ * c
      refine norm_sum_le_of_le _ fun a ha => norm_sum_le_of_le _ fun b hb => norm_mul_le_of_le le_rfl ?_
      --> a : ℕ;  ha : a ∈ I';  b : ℕ;  hb : b ∈ J'  ⊢ ‖F a b‖ ≤ c
      have := hF (fun i => if i = a then 1 else 0) fun j => if j = b then 1 else 0
      --> this : ‖∑ a_1 ∈ I', ∑ b_1 ∈ J', (if a_1 = a then 1 else 0) * (starRingEnd ℂ) (if b_1 = b then 1 else 0) * F a_1 b_1‖ ≤ c * (∑ a_1 ∈ I', Complex.normSq (if a_1 = a then 1 else 0) + ∑ b_1 ∈ J', Complex.normSq (if b_1 = b then 1 else 0)) / 2
      simp [apply_ite conj, apply_ite Complex.normSq, ha, hb] at this
      --> this : ‖F a b‖ ≤ c * (1 + 1) / 2
      linarith
    refine le_of_eq_of_le (congrArg _ ?_) ((norm_add_le_of_le h1 h2).trans_eq (by ring))
    --> ⊢ … = ∑ a ∈ I, ∑ b ∈ J, (contraction k u v p a b - G k u v p a b) * F' a b + ∑ a ∈ I', ∑ b ∈ J', (step k u v p (G k u v p) a b - G k u v (p + 1) a b) * F a b
    have dual : ∀ E : ℕ → ℕ → ℂ, ∑ i ∈ I, ∑ j ∈ J, E i j * F' i j = ∑ a ∈ I', ∑ b ∈ J', step k u v p E a b * F a b := fun E => by
      --> E : ℕ → ℕ → ℂ  ⊢ ∑ i ∈ I, ∑ j ∈ J, E i j * F' i j = ∑ a ∈ I', ∑ b ∈ J', step k u v p E a b * F a b
      rw [sum_comm]
      --> ⊢ ∑ y ∈ J, ∑ x ∈ I, E x y * F' x y = ∑ a ∈ I', ∑ b ∈ J', step k u v p E a b * F a b
      simp only [hs, F', mul_sum, sum_mul, sum_comm (s := I) (t := range 2), sum_comm (s := J) (t := range 2), sum_comm (s := I) (t := I'), sum_comm (s := J) (t := I'),
        sum_comm (s := I) (t := J'), sum_comm (s := J) (t := J'), sum_comm (s := I') (t := range 2), sum_comm (s := J') (t := range 2)]
      --> ⊢ ∑ x ∈ range 2, ∑ x_1 ∈ I', ∑ y ∈ J', ∑ x_2 ∈ J, ∑ x_3 ∈ I, E x_3 x_2 * (W k u v p x * A p x x_3 x_1 * (starRingEnd ℂ) (A (p - lag k) x x_2 y) * F x_1 y) = ∑ y ∈ range 2, ∑ x ∈ I', ∑ x_1 ∈ J', ∑ x_2 ∈ J, ∑ i ∈ I, W k u v p y * A p y i x * E i x_2 * (starRingEnd ℂ) (A (p - lag k) y x_2 x_1) * F x x_1
      iterate 5 refine sum_congr rfl fun _ _ => ?_
      --> x✝⁸ : x✝⁹ ∈ range 2;  x✝⁶ : x✝⁷ ∈ I';  x✝⁴ : x✝⁵ ∈ J';  x✝² : x✝³ ∈ J;  x✝ : x✝¹ ∈ I
      --> ⊢ E x✝¹ x✝³ * (W k u v p x✝⁹ * A p x✝⁹ x✝¹ x✝⁷ * (starRingEnd ℂ) (A (p - lag k) x✝⁹ x✝³ x✝⁵) * F x✝⁷ x✝⁵) = W k u v p x✝⁹ * A p x✝⁹ x✝¹ x✝⁷ * E x✝¹ x✝³ * (starRingEnd ℂ) (A (p - lag k) x✝⁹ x✝³ x✝⁵) * F x✝⁷ x✝⁵
      ring
    simp only [sub_mul, sum_sub_distrib, dual, contraction]
    --> ⊢ ∑ x ∈ I', ∑ x_1 ∈ J', step k u v p (contraction k u v p) x x_1 * F x x_1 - ∑ x ∈ I', ∑ x_1 ∈ J', G k u v (p + 1) x x_1 * F x x_1 = ∑ a ∈ I', ∑ b ∈ J', step k u v p (contraction k u v p) a b * F a b - ∑ a ∈ I', ∑ b ∈ J', step k u v p (G k u v p) a b * F a b + (∑ x ∈ I', ∑ x_1 ∈ J', step k u v p (G k u v p) x x_1 * F x x_1 - ∑ x ∈ I', ∑ x_1 ∈ J', G k u v (p + 1) x x_1 * F x x_1)
    ring

lemma contraction_near {k} (hk : k < 4) (u v) : ‖contraction k u v chain 0 0 - G k u v chain 0 0‖ ≤ drift k u v chain := by
  have e := (H.chainEnds.2.2.2 k hk).2
  --> e : ∀ j < lag k + 1, bond (chain - j) = 1
  have := drift_bound H k u v le_rfl (fun _ _ => 1) 1 zero_le_one
  --> this : Bounded (bond chain) (bond (chain - lag k)) (fun x x_1 => 1) 1 → ‖∑ a ∈ range (bond chain), ∑ b ∈ range (bond (chain - lag k)), (contraction k u v chain a b - G k u v chain a b) * 1‖ ≤ 1 * drift k u v chain
  rw [e _ (by omega), show bond chain = 1 from e 0 (by omega)] at this
  --> this : Bounded 1 1 (fun x x_1 => 1) 1 → ‖∑ a ∈ range 1, ∑ b ∈ range 1, …‖ ≤ 1 * drift k u v chain
  simpa using this fun x y => by simp [Complex.normSq_eq_norm_sq]; /-> x y : ℕ → ℂ  ⊢ ‖x 0‖ * ‖y 0‖ ≤ (‖x 0‖ ^ 2 + ‖y 0‖ ^ 2) / 2 -/ nlinarith [sq_nonneg (‖x 0‖ - ‖y 0‖)]

lemma pos_inj {p q} (hp : p < chain) (hq : q < chain) (h : pos p = pos q) : p = q := by
  simp only [pos, Prod.mk.injEq, sub_left_inj, Nat.cast_inj] at h
  --> h : chainX p = chainX q ∧ chainY p = chainY q
  rw [← H.chainDistinct p hp, h.1, h.2, H.chainDistinct q hq]

lemma pos_hole {k} (hk : k < 4) : holeAt k < chain ∧ pos (holeAt k) = hopBy k := by
  obtain ⟨a, b, c⟩ := H.holes.2 k hk
  --> a : holeAt k < chain;  b : chainX (holeAt k) = middle + k % 2;  c : chainY (holeAt k) = middle + k / 2
  exact ⟨a, by simp [pos, hopBy, b, c]⟩

lemma contraction_mean {Λ x} (hΛ : ∀ p < chain, x + pos p ∈ Λ) (k u v) {p} (hp : p ≤ chain) (a b) :
    contraction k u v p a b = mean Λ (fun σ => (∏ q ∈ range p, 2 * W k u v q (along x σ q)) *
      (row (along x σ) p a * conj (row (fun q => along x σ (q + lag k)) (p - lag k) b))) ∨ bond (p - lag k) ≤ b := by
  induction p generalizing a b with
  --> hp : 0 ≤ chain
  --> ⊢ (contraction k u v 0 a b = mean Λ fun σ => (∏ q ∈ range 0, 2 * W k u v q ↑(along x σ q)) * (row (along x σ) 0 a * (starRingEnd ℂ) (row (fun q => along x σ (q + lag k)) (0 - lag k) b))) ∨ bond (0 - lag k) ≤ b
  | zero => simp [contraction, row, mean_one]
  | succ p ih =>
    --> ih : p ≤ chain → ∀ (a b : ℕ), (contraction k u v p a b = mean Λ fun σ => (∏ q ∈ range p, 2 * W k u v q ↑(along x σ q)) * (row (along x σ) p a * (starRingEnd ℂ) (row (fun q => along x σ (q + lag k)) (p - lag k) b))) ∨ bond (p - lag k) ≤ b
    --> hp : p + 1 ≤ chain
    --> ⊢ (contraction k u v (p + 1) a b = mean Λ fun σ => (∏ q ∈ range (p + 1), 2 * W k u v q ↑(along x σ q)) * (row (along x σ) (p + 1) a * (starRingEnd ℂ) (row (fun q => along x σ (q + lag k)) (p + 1 - lag k) b))) ∨ bond (p + 1 - lag k) ≤ b
    refine or_iff_not_imp_right.2 fun hb => ?_
    --> hb : ¬bond (p + 1 - lag k) ≤ b  ⊢ contraction k u v (p + 1) a b = …
    let F := fun (t : Fin 2) (σ : Spins) => ∑ j ∈ range (bond (p - lag k)), ∑ i ∈ range (bond p), W k u v p t * A p t i a * conj (A (p - lag k) t j b) *
      ((∏ q ∈ range p, 2 * W k u v q (along x σ q)) * (row (along x σ) p i * conj (row (fun q => along x σ (q + lag k)) (p - lag k) j)))
    have := mean_site (hΛ p hp) (F := F) fun t σ σ' h => by
      --> t : Fin 2;  σ σ' : Spins;  h : ∀ (y : Site), y ≠ x + pos p → σ y = σ' y  ⊢ F t σ = F t σ'
      have e : ∀ q < p, along x σ q = along x σ' q := fun q hq => h _ fun c => hq.ne (pos_inj H (by omega) hp (add_left_cancel c))
      simp only [F]
      rw [row_congr fun q hq _ => e q hq, row_congr (s := fun q => along x σ (q + lag k)) fun q hq _ => e _ (by omega),
        prod_congr rfl fun q hq => by rw [e q (mem_range.1 hq)]]
    --> this : (mean Λ fun σ => 2 * F (σ (x + pos p)) σ) = mean Λ fun σ => ∑ t, F t σ
    refine Eq.trans ?_ (this.symm.trans (congrArg _ (funext fun σ => ?_)))
    --> ⊢ contraction k u v (p + 1) a b = mean Λ fun σ => ∑ t, F t σ
    · simp only [F, mean_sum, mean_mul]
      --> ⊢ contraction k u v (p + 1) a b = ∑ x_1, ∑ x_2 ∈ range (bond (p - lag k)), ∑ x_3 ∈ range (bond p), W k u v p ↑x_1 * A p (↑x_1) x_3 a * (starRingEnd ℂ) (A (p - lag k) (↑x_1) x_2 b) * mean Λ fun σ => (∏ q ∈ range p, 2 * W k u v q ↑(along x σ q)) * (row (along x σ) p x_3 * (starRingEnd ℂ) (row (fun q => along x σ (q + lag k)) (p - lag k) x_2))
      rw [contraction, step, sum_range]
      --> ⊢ ∑ i, ∑ j ∈ range (bond (p - lag k)), (∑ i_1 ∈ range (bond p), W k u v p ↑i * A p (↑i) i_1 a * contraction k u v p i_1 j) * (starRingEnd ℂ) (A (p - lag k) (↑i) j b) = …
      simp only [sum_mul]
      --> ⊢ ∑ x, ∑ x_1 ∈ range (bond (p - lag k)), ∑ i ∈ range (bond p), W k u v p ↑x * A p (↑x) i a * contraction k u v p i x_1 * (starRingEnd ℂ) (A (p - lag k) (↑x) x_1 b) = …
      refine sum_congr rfl fun t _ => sum_congr rfl fun j hj => sum_congr rfl fun i _ => ?_
      --> t : Fin 2;  x✝¹ : t ∈ univ;  j : ℕ;  hj : j ∈ range (bond (p - lag k));  i : ℕ
      --> x✝ : i ∈ range (bond p)
      --> ⊢ W k u v p ↑t * A p (↑t) i a * contraction k u v p i j * (starRingEnd ℂ) (A (p - lag k) (↑t) j b) = W k u v p ↑t * A p (↑t) i a * (starRingEnd ℂ) (A (p - lag k) (↑t) j b) * mean Λ fun σ => … * (row (along x σ) p i * (starRingEnd ℂ) (row (fun q => along x σ (q + lag k)) (p - lag k) j))
      rw [(ih (by omega) i j).resolve_right (by simpa using hj)]
      --> ⊢ (W k u v p ↑t * A p (↑t) i a * …) * (starRingEnd ℂ) (A (p - lag k) (↑t) j b) = W k u v p ↑t * A p (↑t) i a * (starRingEnd ℂ) (A (p - lag k) (↑t) j b) * mean Λ fun σ => (∏ q ∈ range p, 2 * W k u v q ↑(along x σ q)) * (row (along x σ) p i * (starRingEnd ℂ) (row (fun q => along x σ (q + lag k)) (p - lag k) j))
      ring
    --> σ : Spins  ⊢ 2 * F (σ (x + pos p)) σ = …
    · have : row (fun q => along x σ (q + lag k)) (p + 1 - lag k) b =
          ∑ j ∈ range (bond (p - lag k)), row (fun q => along x σ (q + lag k)) (p - lag k) j * A (p - lag k) (along x σ p) j b := by
        by_cases h : lag k ≤ p
        --> h : lag k ≤ p
        · simp only [Nat.succ_sub h, row, Nat.sub_add_cancel h]
        --> h : ¬lag k ≤ p
        · rw [show p + 1 - lag k = 0 by omega] at hb ⊢
          --> hb : ¬bond 0 ≤ b  ⊢ row (fun q => along x σ (q + lag k)) 0 b = …
          simp [show p - lag k = 0 by omega, row, A_idle H.chainEnds.2.2.1, not_le.1 hb]
      rw [this, row, prod_range_succ, map_sum, sum_mul_sum, sum_comm]
      --> ⊢ 2 * F (σ (x + pos p)) σ = (∏ x_1 ∈ range p, 2 * W k u v x_1 ↑(along x σ x_1)) * (2 * W k u v p ↑(along x σ p)) * ∑ y ∈ range (bond (p - lag k)), ∑ x_1 ∈ range (bond p), row (along x σ) p x_1 * A p (↑(along x σ p)) x_1 a * (starRingEnd ℂ) (row (fun q => along x σ (q + lag k)) (p - lag k) y * A (p - lag k) (↑(along x σ p)) y b)
      simp only [F, mul_sum, map_mul]
      exact sum_congr rfl fun _ _ => sum_congr rfl fun _ _ => by simp only [along]; /-> x✝² : x✝³ ∈ range (bond (p - lag k));  x✝ : x✝¹ ∈ range (bond p)  ⊢ (long) -/ ring

lemma trial_ignores (Λ x) : Ignores (trial Λ x) x := fun σ σ' h => by
  --> ⊢ trial Λ x σ = trial Λ x σ'
  unfold trial angle
  --> ⊢ phase (∑ i ∈ Λ.erase x, ∑ j ∈ Λ.erase x, coupling (j - i) * spin ↑(σ i) * spin ↑(σ j)) * row (along x σ) chain 0 = phase (∑ i ∈ Λ.erase x, ∑ j ∈ Λ.erase x, coupling (j - i) * spin ↑(σ' i) * spin ↑(σ' j)) * row (along x σ') chain 0
  rw [sum_congr rfl fun i hi => sum_congr rfl fun j hj => by rw [h i (ne_of_mem_erase hi), h j (ne_of_mem_erase hj)], row_congr (s' := along x σ')]
  --> ⊢ ∀ q < chain, active q = 1 → along x σ q = along x σ' q
  refine fun q hq a => h _ fun c => H.holes.1 ?_
  --> q : ℕ;  hq : q < chain;  a : active q = 1;  c : x + pos q = x  ⊢ active (holeAt 0) = 1
  have o := pos_hole H (k := 0) (by omega)
  --> o : holeAt 0 < chain ∧ pos (holeAt 0) = hopBy 0
  rwa [← pos_inj H hq o.1 ((add_eq_left.1 c).trans o.2.symm)]

lemma angle_eq {Λ x k} (hΛ : ∀ p < chain, x + pos p ∈ Λ) (hk : k < 4) (σ : Spins) :
    angle Λ (x + hopBy k) σ = ∑ i ∈ Λ, ∑ j ∈ Λ, coupling (j - i) * spin (σ i) * spin (σ j) + coupling 0 -
      spin (σ (x + hopBy k)) * ∑ p ∈ range chain, spin (along x σ p) * gateField k p := by
  have hy : x + hopBy k ∈ Λ := (pos_hole H hk).2 ▸ hΛ _ (pos_hole H hk).1
  have : ∑ p ∈ range chain, spin (along x σ p) * gateField k p = ∑ j ∈ Λ, (coupling (j - (x + hopBy k)) + coupling (x + hopBy k - j)) * spin (σ j) := by
    simp only [gateField, coupling, ← sum_add_distrib, mul_sum, sum_mul]
    --> ⊢ ∑ p ∈ range chain, ∑ i ∈ range gates, spin ↑(along x σ p) * ((if ahead k i = p then gateAngle i else 0) + if behind k i = p then gateAngle i else 0) = ∑ x_1 ∈ Λ, ∑ i ∈ range gates, ((if x_1 - (x + hopBy k) = gate i then gateAngle i else 0) + if x + hopBy k - x_1 = gate i then gateAngle i else 0) * spin ↑(σ x_1)
    refine sum_comm.trans (Eq.trans (sum_congr rfl fun m hm => ?_) sum_comm)
    --> m : ℕ;  hm : m ∈ range gates
    --> ⊢ ∑ x_1 ∈ range chain, spin ↑(along x σ x_1) * ((if ahead k m = x_1 then gateAngle m else 0) + if behind k m = x_1 then gateAngle m else 0) = ∑ y ∈ Λ, ((if y - (x + hopBy k) = gate m then gateAngle m else 0) + if x + hopBy k - y = gate m then gateAngle m else 0) * spin ↑(σ y)
    obtain ⟨a, b, c⟩ := H.gateSites k hk m (mem_range.1 hm)
    --> a : ahead k m < chain;  b : behind k m < chain
    --> c : chainX (ahead k m) = gateX m + k % 2 ∧ chainY (ahead k m) = gateY m + k / 2 ∧ chainX (behind k m) + gateX m = 2 * middle + k % 2 ∧ chainY (behind k m) + gateY m = 2 * middle + k / 2
    have e1 : ∀ j, j - (x + hopBy k) = gate m ↔ x + pos (ahead k m) = j := fun j => by
      --> j : Site  ⊢ j - (x + hopBy k) = gate m ↔ x + pos (ahead k m) = j
      simp only [Prod.ext_iff, pos, hopBy, gate, Prod.fst_add, Prod.snd_add, Prod.fst_sub, Prod.snd_sub]; /-> ⊢ j.1 - (x.1 + ↑(k % 2)) = ↑(gateX m) - ↑middle ∧ j.2 - (x.2 + ↑(k / 2)) = ↑(gateY m) - ↑middle ↔ x.1 + (↑(chainX (ahead k m)) - ↑middle) = j.1 ∧ x.2 + (↑(chainY (ahead k m)) - ↑middle) = j.2 -/ omega
    have e2 : ∀ j, x + hopBy k - j = gate m ↔ x + pos (behind k m) = j := fun j => by
      --> j : Site  ⊢ x + hopBy k - j = gate m ↔ x + pos (behind k m) = j
      simp only [Prod.ext_iff, pos, hopBy, gate, Prod.fst_add, Prod.snd_add, Prod.fst_sub, Prod.snd_sub]; /-> ⊢ x.1 + ↑(k % 2) - j.1 = ↑(gateX m) - ↑middle ∧ x.2 + ↑(k / 2) - j.2 = ↑(gateY m) - ↑middle ↔ x.1 + (↑(chainX (behind k m)) - ↑middle) = j.1 ∧ x.2 + (↑(chainY (behind k m)) - ↑middle) = j.2 -/ omega
    simp only [e1, e2, mul_add, add_mul, sum_add_distrib]
    --> ⊢ ((∑ x_1 ∈ range chain, spin ↑(along x σ x_1) * if ahead k m = x_1 then gateAngle m else 0) + ∑ x_1 ∈ range chain, spin ↑(along x σ x_1) * …) = ∑ x_1 ∈ Λ, (if x + pos (ahead k m) = x_1 then gateAngle m else 0) * spin ↑(σ x_1) + ∑ x_1 ∈ Λ, (if x + pos (behind k m) = x_1 then gateAngle m else 0) * spin ↑(σ x_1)
    simp [a, b, hΛ, along, mul_comm]
  have square : ∀ t : Fin 2, spin t * spin t = 1 := fun t => by fin_cases t <;> norm_num [spin]
  rw [this, angle, mul_comm (spin _)]
  --> ⊢ ∑ i ∈ Λ.erase (x + hopBy k), ∑ j ∈ Λ.erase (x + hopBy k), … = ∑ i ∈ Λ, ∑ j ∈ Λ, coupling (j - i) * spin ↑(σ i) * spin ↑(σ j) + coupling 0 - (∑ j ∈ Λ, (coupling (j - (x + hopBy k)) + coupling (x + hopBy k - j)) * spin ↑(σ j)) * spin ↑(σ (x + hopBy k))
  generalize x + hopBy k = y at *
  --> y : Site;  hy : y ∈ Λ;  this : … = ∑ j ∈ Λ, (coupling (j - y) + coupling (y - j)) * spin ↑(σ j)
  --> ⊢ ∑ i ∈ Λ.erase y, ∑ j ∈ Λ.erase y, … = … - (∑ j ∈ Λ, (coupling (j - y) + coupling (y - j)) * spin ↑(σ j)) * spin ↑(σ y)
  simp only [sum_erase_eq_sub hy, sum_sub_distrib, sub_self, add_mul, sum_add_distrib, sum_mul, mul_right_comm _ (spin (σ y)) (spin _)]
  --> ⊢ ∑ x ∈ Λ, ∑ j ∈ Λ, coupling (j - x) * spin ↑(σ x) * spin ↑(σ j) - ∑ x ∈ Λ, coupling (y - x) * spin ↑(σ x) * spin ↑(σ y) - (∑ x ∈ Λ, coupling (x - y) * spin ↑(σ x) * spin ↑(σ y) - coupling 0 * spin ↑(σ y) * spin ↑(σ y)) = … - (∑ i ∈ Λ, coupling (i - y) * spin ↑(σ i) * spin ↑(σ y) + ∑ i ∈ Λ, coupling (y - i) * spin ↑(σ i) * spin ↑(σ y))
  rw [mul_assoc (coupling 0), square, sum_congr rfl fun j _ => mul_right_comm (coupling (j - y)) _ _]
  --> ⊢ … - (∑ j ∈ Λ, coupling (j - y) * spin ↑(σ y) * spin ↑(σ j) - coupling 0 * 1) = … - (∑ j ∈ Λ, coupling (j - y) * spin ↑(σ y) * spin ↑(σ j) + …)
  ring

lemma trial_product {Λ x k} (hΛ : ∀ p < chain, x + pos p ∈ Λ) (hk : k < 4) (σ : Spins) :
    (∏ q ∈ range chain, 2 * W k (σ x) (σ (x + hopBy k)) q (along x σ q)) * (row (along x σ) chain 0 * conj (row (fun q => along x σ (q + lag k)) (chain - lag k) 0)) =
      (∏ q ∈ range chain, 2 * (size k (σ x) (σ (x + hopBy k)) q (along x σ q) : ℂ)) * (trial Λ x σ * conj (trial Λ (x + hopBy k) σ)) := by
  have shift : ∀ j ≤ lag k, row (along (x + hopBy k) σ) chain 0 = row (fun q => along x σ (q + lag k)) (chain - j) 0 := fun j => by
    --> j : ℕ
    --> ⊢ j ≤ lag k → row (along (x + hopBy k) σ) chain 0 = row (fun q => along x σ (q + lag k)) (chain - j) 0
    induction j with
    | zero =>
      --> ⊢ 0 ≤ lag k → row (along (x + hopBy k) σ) chain 0 = row (fun q => along x σ (q + lag k)) (chain - 0) 0
      refine fun _ => congrFun (row_congr fun q hq a => congrArg σ ?_) 0
      --> x✝ : 0 ≤ lag k;  q : ℕ;  hq : q < chain;  a : active q = 1
      --> ⊢ x + hopBy k + pos q = x + pos (q + lag k)
      have := (H.chainShifts k hk q hq).resolve_left (not_not.2 a)
      --> this : q + lag k < chain ∧ chainX (q + lag k) = chainX q + k % 2 ∧ chainY (q + lag k) = chainY q + k / 2
      simp only [Prod.ext_iff, pos, hopBy, Prod.fst_add, Prod.snd_add]; /-> ⊢ x.1 + ↑(k % 2) + (↑(chainX q) - ↑middle) = x.1 + (↑(chainX (q + lag k)) - ↑middle) ∧ x.2 + ↑(k / 2) + (↑(chainY q) - ↑middle) = x.2 + (↑(chainY (q + lag k)) - ↑middle) -/ omega
    | succ j ih =>
      --> ih : j ≤ lag k → row (along (x + hopBy k) σ) chain 0 = row (fun q => along x σ (q + lag k)) (chain - j) 0
      --> ⊢ j + 1 ≤ lag k → row (along (x + hopBy k) σ) chain 0 = row (fun q => along x σ (q + lag k)) (chain - (j + 1)) 0
      intro hj
      --> hj : j + 1 ≤ lag k
      obtain ⟨l, e⟩ := H.chainEnds.2.2.2 k hk
      --> l : lag k ≤ chain;  e : ∀ j < lag k + 1, bond (chain - j) = 1
      have idle := (H.chainShifts k hk (chain - (j + 1)) (by omega)).resolve_right (by omega)
      --> idle : active (chain - (j + 1)) ≠ 1
      rw [ih (by omega), show chain - j = chain - (j + 1) + 1 by omega, row]
      --> ⊢ (fun b => ∑ a ∈ range (bond (chain - (j + 1))), row (fun q => along x σ (q + lag k)) (chain - (j + 1)) a * A (chain - (j + 1)) (↑(along x σ (chain - (j + 1) + lag k))) a b) 0 = …
      simp [A_idle idle, e (j + 1) (by omega)]
  have ph : ∏ q ∈ range chain, phase (spin (along x σ q) * (spin (σ (x + hopBy k)) * gateField k q - spin (σ x) * gateField 0 q)) =
      phase (angle Λ x σ) * conj (phase (angle Λ (x + hopBy k) σ)) := by
    have a := angle_eq H hΛ (k := 0) (by omega) σ
    --> a : angle Λ (x + hopBy 0) σ = ∑ i ∈ Λ, ∑ j ∈ Λ, coupling (j - i) * spin ↑(σ i) * spin ↑(σ j) + coupling 0 - spin ↑(σ (x + hopBy 0)) * ∑ p ∈ range chain, spin ↑(along x σ p) * gateField 0 p
    rw [show x + hopBy 0 = x from add_zero x] at a
    --> a : angle Λ x σ = … - spin ↑(σ x) * …
    simp only [phase, ← Complex.exp_sum, ← Complex.exp_conj, ← Complex.exp_add, map_mul, Complex.conj_ofReal, Complex.conj_I, ← sum_mul, ← Complex.ofReal_sum]
    --> ⊢ Complex.exp (↑(∑ i ∈ range chain, spin ↑(along x σ i) * (spin ↑(σ (x + hopBy k)) * gateField k i - spin ↑(σ x) * gateField 0 i)) * Complex.I) = Complex.exp (↑(angle Λ x σ) * Complex.I + ↑(angle Λ (x + hopBy k) σ) * -Complex.I)
    simp only [a, angle_eq H hΛ hk, mul_sub, sum_sub_distrib, mul_left_comm (spin (along x σ _)), ← mul_sum]
    congr 1; push_cast; ring
  simp only [W_eq, ← mul_assoc (2 : ℂ)]
  --> ⊢ (∏ x_1 ∈ range chain, 2 * ↑(size k (↑(σ x)) (↑(σ (x + hopBy k))) x_1 ↑(along x σ x_1)) * phase (spin ↑(along x σ x_1) * (spin ↑(σ (x + hopBy k)) * gateField k x_1 - spin ↑(σ x) * gateField 0 x_1))) * … = …
  rw [prod_mul_distrib, ph, trial, trial, shift _ le_rfl, map_mul]
  --> ⊢ (∏ x_1 ∈ range chain, …) * (phase (angle Λ x σ) * (starRingEnd ℂ) (phase (angle Λ (x + hopBy k) σ))) * … = … * (phase (angle Λ x σ) * row (along x σ) chain 0 * ((starRingEnd ℂ) (phase (angle Λ (x + hopBy k) σ)) * (starRingEnd ℂ) (row (fun q => along x σ (q + lag k)) (chain - lag k) 0)))
  ring

lemma trial_norm {Λ x} (hΛ : ∀ p < chain, x + pos p ∈ Λ) : mean Λ (fun σ => trial Λ x σ * conj (trial Λ x σ)) = contraction 0 1 1 chain 0 0 := by
  rw [(contraction_mean H hΛ 0 1 1 le_rfl 0 0).resolve_right (by rw [(H.chainEnds.2.2.2 0 (by omega)).2 _ (by omega)]; /-> ⊢ ¬1 ≤ 0 -/ omega)]
  --> ⊢ … = mean Λ fun σ => (∏ q ∈ range chain, 2 * W 0 1 1 q ↑(along x σ q)) * (row (along x σ) chain 0 * (starRingEnd ℂ) (row (fun q => along x σ (q + lag 0)) (chain - lag 0) 0))
  refine congrArg _ (funext fun σ => ?_)
  --> σ : Spins
  --> ⊢ trial Λ x σ * (starRingEnd ℂ) (trial Λ x σ) = (∏ q ∈ range chain, 2 * W 0 1 1 q ↑(along x σ q)) * (row (along x σ) chain 0 * (starRingEnd ℂ) (row (fun q => along x σ (q + lag 0)) (chain - lag 0) 0))
  have := trial_product H hΛ (k := 0) (by omega) σ
  --> this : (∏ q ∈ range chain, 2 * W 0 (↑(σ x)) (↑(σ (x + hopBy 0))) q ↑(along x σ q)) * (row (along x σ) chain 0 * (starRingEnd ℂ) (row (fun q => along x σ (q + lag 0)) (chain - lag 0) 0)) = (∏ q ∈ range chain, 2 * ↑(size 0 (↑(σ x)) (↑(σ (x + hopBy 0))) q ↑(along x σ q))) * (trial Λ x σ * (starRingEnd ℂ) (trial Λ (x + hopBy 0) σ))
  simp only [show x + hopBy 0 = x from add_zero x, W_eq, sub_self, size, ne_eq, not_true, false_and, if_false] at this ⊢
  --> this : (∏ x_1 ∈ range chain, 2 * (↑0.5 * phase (spin ↑(along x σ x_1) * 0))) * … = (∏ x ∈ range chain, 2 * ↑0.5) * (trial Λ x σ * (starRingEnd ℂ) (trial Λ x σ))
  --> ⊢ … = (∏ x_1 ∈ range chain, 2 * (↑0.5 * phase (spin ↑(along x σ x_1) * 0))) * …
  rw [this]; /-> ⊢ … = (∏ x ∈ range chain, 2 * ↑0.5) * (trial Λ x σ * (starRingEnd ℂ) (trial Λ x σ)) -/ norm_num

lemma trial_hop {Λ x k} (hΛ : ∀ p < chain, x + pos p ∈ Λ) (hk : k < 4) (h0 : k ≠ 0) (Q : Matrix (Fin 2) (Fin 2) ℂ) :
    mean Λ (fun σ => 2 * (Q (σ x) (σ (x + hopBy k)) * (trial Λ x σ * conj (trial Λ (x + hopBy k) σ)))) =
      ∑ u : Fin 2, ∑ v : Fin 2, Q u v / 2 * contraction k u v chain 0 0 := by
  have := fun u v => (contraction_mean H hΛ k u v le_rfl 0 0).resolve_right (by rw [(H.chainEnds.2.2.2 k hk).2 _ (by omega)]; /-> u v : ℕ  ⊢ ¬1 ≤ 0 -/ omega)
  --> this : ∀ (u v : ℕ), contraction k u v chain 0 0 = mean Λ fun σ => (∏ q ∈ range chain, 2 * W k u v q ↑(along x σ q)) * (row (along x σ) chain 0 * (starRingEnd ℂ) (row (fun q => along x σ (q + lag k)) (chain - lag k) 0))
  simp only [this, ← mean_mul, ← mean_sum]
  --> ⊢ … = mean Λ fun σ => ∑ i, ∑ i_1, Q i i_1 / 2 * ((∏ q ∈ range chain, 2 * W k (↑i) (↑i_1) q ↑(along x σ q)) * (row (along x σ) chain 0 * (starRingEnd ℂ) (row (fun q => along x σ (q + lag k)) (chain - lag k) 0)))
  refine congrArg _ (funext fun σ => ?_)
  --> σ : Spins
  --> ⊢ 2 * (Q (σ x) (σ (x + hopBy k)) * (trial Λ x σ * (starRingEnd ℂ) (trial Λ (x + hopBy k) σ))) = ∑ i, ∑ i_1, Q i i_1 / 2 * ((∏ q ∈ range chain, 2 * W k (↑i) (↑i_1) q ↑(along x σ q)) * (row (along x σ) chain 0 * (starRingEnd ℂ) (row (fun q => along x σ (q + lag k)) (chain - lag k) 0)))
  obtain ⟨a0, b0⟩ := pos_hole H (k := 0) (by omega)
  --> a0 : holeAt 0 < chain;  b0 : pos (holeAt 0) = hopBy 0
  obtain ⟨a1, b1⟩ := pos_hole H hk
  --> a1 : holeAt k < chain;  b1 : pos (holeAt k) = hopBy k
  have e0 : along x σ (holeAt 0) = σ x := by rw [along, b0]; /-> ⊢ σ (x + hopBy 0) = σ x -/ exact congrArg σ (add_zero x)
  have e1 : along x σ (holeAt k) = σ (x + hopBy k) := by rw [along, b1]
  have ne : holeAt k ≠ holeAt 0 := fun e => by
    --> e : holeAt k = holeAt 0  ⊢ False
    rw [e, b0] at b1
    --> b1 : hopBy 0 = hopBy k
    simp only [hopBy, Prod.mk.injEq] at b1; /-> b1 : ↑(0 % 2) = ↑(k % 2) ∧ ↑(0 / 2) = ↑(k / 2) -/ omega
  rw [Fintype.sum_eq_single (σ x), Fintype.sum_eq_single (σ (x + hopBy k)), trial_product H hΛ hk,
    prod_eq_mul_of_mem _ _ (mem_range.2 a1) (mem_range.2 a0) ne fun q _ h => by norm_num [size, h]]
  --> ⊢ … = Q (σ x) (σ (x + hopBy k)) / 2 * (2 * ↑(size k (↑(σ x)) (↑(σ (x + hopBy k))) (holeAt k) ↑(along x σ (holeAt k))) * (2 * ↑(size k (↑(σ x)) (↑(σ (x + hopBy k))) (holeAt 0) ↑(along x σ (holeAt 0)))) * (trial Λ x σ * (starRingEnd ℂ) (trial Λ (x + hopBy k) σ)))
  · simp [size, h0, ne, e0, e1]; /-> ⊢ … = Q (σ x) (σ (x + hopBy k)) / 2 * (2 * 2 * …) -/ ring
  --> ⊢ ∀ (x_1 : Fin 2), x_1 ≠ σ (x + hopBy k) → Q (σ x) x_1 / 2 * ((∏ q ∈ range chain, 2 * W k (↑(σ x)) (↑x_1) q ↑(along x σ q)) * …) = 0
  · intro v hv
    --> v : Fin 2;  hv : v ≠ σ (x + hopBy k)
    --> ⊢ Q (σ x) v / 2 * ((∏ q ∈ range chain, 2 * W k (↑(σ x)) (↑v) q ↑(along x σ q)) * …) = 0
    rw [prod_eq_zero (mem_range.2 a1) (by simp [W_eq, size, h0, ne, e1, Fin.val_inj, hv.symm])]; /-> ⊢ Q (σ x) v / 2 * (0 * …) = 0 -/ simp
  --> ⊢ ∀ (x_1 : Fin 2), x_1 ≠ σ x → ∑ i, Q x_1 i / 2 * ((∏ q ∈ range chain, 2 * W k (↑x_1) (↑i) q ↑(along x σ q)) * …) = 0
  · refine fun u hu => sum_eq_zero fun v _ => ?_
    --> u : Fin 2;  hu : u ≠ σ x;  v : Fin 2;  x✝ : v ∈ univ
    --> ⊢ Q u v / 2 * ((∏ q ∈ range chain, 2 * W k (↑u) (↑v) q ↑(along x σ q)) * …) = 0
    rw [prod_eq_zero (mem_range.2 a0) (by simp [W_eq, size, h0, e0, Fin.val_inj, hu.symm])]; /-> ⊢ Q u v / 2 * (0 * …) = 0 -/ simp

omit H in
lemma exists_spiral : ∃ R : U2, ∀ k < 4, k ≠ 0 → (R ^ ((hopBy k).1 + (hopBy k).2)).1 =
    !![⟨turned k 0, turned k 1⟩, ⟨turned k 2, turned k 3⟩; ⟨-turned k 2, turned k 3⟩, ⟨turned k 0, -turned k 1⟩] := by
  have one : spiral 0 ^ 2 + spiral 1 ^ 2 + spiral 2 ^ 2 + spiral 3 ^ 2 = 1 := by
    norm_num [spiral]; field_simp; /-> ⊢ (1 - (axis 1 ^ 2 + axis 2 ^ 2 + axis 3 ^ 2)) ^ 2 + axis 1 ^ 2 * 2 ^ 2 + axis 2 ^ 2 * 2 ^ 2 + axis 3 ^ 2 * 2 ^ 2 = (1 + (axis 1 ^ 2 + axis 2 ^ 2 + axis 3 ^ 2)) ^ 2 -/ ring
  refine ⟨⟨!![⟨spiral 0, spiral 1⟩, ⟨spiral 2, spiral 3⟩; ⟨-spiral 2, spiral 3⟩, ⟨spiral 0, -spiral 1⟩], Matrix.mem_unitaryGroup_iff.2 ?_⟩, fun k hk h0 => ?_⟩
  --> ⊢ !![{ re := spiral 0, im := spiral 1 }, { re := spiral 2, im := spiral 3 }; { re := -spiral 2, im := spiral 3 }, { re := spiral 0, im := -spiral 1 }] * star !![{ re := spiral 0, im := spiral 1 }, { re := spiral 2, im := spiral 3 }; { re := -spiral 2, im := spiral 3 }, { re := spiral 0, im := -spiral 1 }] = 1
  · ext i j : 2
    --> i j : Fin 2  ⊢ (… * …) i j = 1 i j
    fin_cases i <;> fin_cases j <;> apply Complex.ext <;> simp [Matrix.mul_apply] <;> linarith
  --> k : ℕ;  hk : k < 4;  h0 : k ≠ 0
  --> ⊢ ↑(⟨!![{ re := spiral 0, im := spiral 1 }, { re := spiral 2, im := spiral 3 }; { re := -spiral 2, im := spiral 3 }, { re := spiral 0, im := -spiral 1 }], ⋯⟩ ^ ((hopBy k).1 + (hopBy k).2)) = …
  · interval_cases k
    --> hk : 0 < 4;  h0 : 0 ≠ 0
    --> ⊢ ↑(… ^ ((hopBy 0).1 + (hopBy 0).2)) = !![{ re := turned 0 0, im := turned 0 1 }, { re := turned 0 2, im := turned 0 3 }; { re := -turned 0 2, im := turned 0 3 }, { re := turned 0 0, im := -turned 0 1 }]
    · simp at h0
    --> hk : 1 < 4;  h0 : 1 ≠ 0
    --> ⊢ ↑(… ^ ((hopBy 1).1 + (hopBy 1).2)) = !![{ re := turned 1 0, im := turned 1 1 }, { re := turned 1 2, im := turned 1 3 }; { re := -turned 1 2, im := turned 1 3 }, { re := turned 1 0, im := -turned 1 1 }]
    · simp [hopBy, turned]
    --> hk : 2 < 4;  h0 : 2 ≠ 0
    --> ⊢ ↑(… ^ ((hopBy 2).1 + (hopBy 2).2)) = !![{ re := turned 2 0, im := turned 2 1 }, { re := turned 2 2, im := turned 2 3 }; { re := -turned 2 2, im := turned 2 3 }, { re := turned 2 0, im := -turned 2 1 }]
    · simp [hopBy, turned]
    --> hk : 3 < 4;  h0 : 3 ≠ 0
    --> ⊢ ↑(… ^ ((hopBy 3).1 + (hopBy 3).2)) = !![{ re := turned 3 0, im := turned 3 1 }, { re := turned 3 2, im := turned 3 3 }; { re := -turned 3 2, im := turned 3 3 }, { re := turned 3 0, im := -turned 3 1 }]
    · rw [show (hopBy 3).1 + (hopBy 3).2 = 2 from rfl, zpow_two]
      --> ⊢ ↑(… * ⟨!![{ re := spiral 0, im := spiral 1 }, { re := spiral 2, im := spiral 3 }; { re := -spiral 2, im := spiral 3 }, { re := spiral 0, im := -spiral 1 }], ⋯⟩) = …
      ext i j : 2
      --> i j : Fin 2  ⊢ (long)
      fin_cases i <;> fin_cases j <;> apply Complex.ext <;> simp [turned] <;> linarith

theorem bound : ¬Claim (-4.154478) := fun claim => by
  --> ⊢ False
  obtain ⟨R, hR⟩ := exists_spiral
  --> R : ↥U2
  --> hR : ∀ k < 4, k ≠ 0 → ↑(R ^ ((hopBy k).1 + (hopBy k).2)) = !![{ re := turned k 0, im := turned k 1 }, { re := turned k 2, im := turned k 3 }; { re := -turned k 2, im := turned k 3 }, { re := turned k 0, im := -turned k 1 }]
  let h := fun k => (∑ u : Fin 2, ∑ v : Fin 2, (R ^ ((hopBy k).1 + (hopBy k).2)).1 u v / 2 * contraction k u v chain 0 0).re
  have re : ∀ (m : ℕ) (z : ℂ), (2 ^ m * z).re = 2 ^ m * z.re := fun m z => by rw [← Complex.re_ofReal_mul]; push_cast; /-> m : ℕ;  z : ℂ  ⊢ (2 ^ m * z).re = (2 ^ m * z).re -/ rfl
  have main := claim_uniform claim (contraction 0 1 1 chain 0 0).re (fun d => h (d.1 + 2 * d.2).toNat) fun B => by
    --> B : Finset Site
    --> ⊢ ∃ Λ Ψ, (∀ x ∈ B, (∑ τ, Ψ x τ * (starRingEnd ℂ) (Ψ x τ)).re = 2 ^ #Λ * (contraction 0 1 1 chain 0 0).re) ∧ ∀ d ∈ {(1, 0), (0, 1), (1, 1)}, ∀ x ∈ B, x + d ∈ B → ∃ (hx : x ∈ Λ) (hy : x + d ∈ Λ), (∑ τ, Ψ x τ * (starRingEnd ℂ) (Ψ (x + d) (τ ∘ ⇑(Equiv.swap ⟨x, hx⟩ ⟨x + d, hy⟩)))).re = 2 ^ #Λ * h (d.1 + 2 * d.2).toNat
    obtain ⟨Λ, hΛ⟩ : ∃ Λ : Finset Site, ∀ x ∈ B, ∀ p < chain, x + pos p ∈ Λ :=
      ⟨image₂ (fun x p => x + pos p) B (range chain), fun x hx p hp => mem_image₂.2 ⟨x, hx, p, mem_range.2 hp, rfl⟩⟩
    have inside : ∀ x ∈ B, x ∈ Λ := fun x hx => by
      --> x : Site;  hx : x ∈ B  ⊢ x ∈ Λ
      have o := pos_hole H (k := 0) (by omega)
      --> o : holeAt 0 < chain ∧ pos (holeAt 0) = hopBy 0
      simpa [o.2, hopBy, Prod.mk_zero_zero] using hΛ x hx _ o.1
    refine ⟨Λ, fun x => rotate (spiralAt R Λ x) (trial Λ x ∘ extend Λ), fun x hx => ?_, fun d hd x hx hy => ⟨inside x hx, inside _ hy, ?_⟩⟩
    --> x : Site;  hx : x ∈ B
    --> ⊢ (∑ τ, (fun x => rotate (spiralAt R Λ x) (trial Λ x ∘ extend Λ)) x τ * (starRingEnd ℂ) ((fun x => rotate (spiralAt R Λ x) (trial Λ x ∘ extend Λ)) x τ)).re = …
    · rw [rotate_norm, ← re, ← trial_norm H (hΛ x hx), mean, mul_div_cancel₀ _ (by simp)]; /-> ⊢ (∑ τ, (trial Λ x ∘ extend Λ) τ * (starRingEnd ℂ) ((trial Λ x ∘ extend Λ) τ)).re = (∑ τ, trial Λ x (extend Λ τ) * (starRingEnd ℂ) (trial Λ x (extend Λ τ))).re -/ rfl
    --> d : Site;  hd : d ∈ {(1, 0), (0, 1), (1, 1)};  x : Site;  hx : x ∈ B;  hy : x + d ∈ B
    --> ⊢ (∑ τ, (fun x => rotate (spiralAt R Λ x) (trial Λ x ∘ extend Λ)) x τ * (starRingEnd ℂ) ((fun x => rotate (spiralAt R Λ x) (trial Λ x ∘ extend Λ)) (x + d) (τ ∘ ⇑(Equiv.swap ⟨x, ⋯⟩ ⟨x + d, ⋯⟩)))).re = 2 ^ #Λ * h (d.1 + 2 * d.2).toNat
    obtain ⟨k, hk, h0, rfl, e, ne⟩ : ∃ k < 4, k ≠ 0 ∧ d = hopBy k ∧ (d.1 + 2 * d.2).toNat = k ∧ d ≠ 0 := by
      clear * - hd; revert d; /-> ⊢ ∀ d ∈ {(1, 0), (0, 1), (1, 1)}, ∃ k < 4, k ≠ 0 ∧ d = hopBy k ∧ (d.1 + 2 * d.2).toNat = k ∧ d ≠ 0 -/ decide
    --> ⊢ (∑ τ, … * (starRingEnd ℂ) (… (x + hopBy k) (τ ∘ ⇑(Equiv.swap ⟨x, ⋯⟩ ⟨x + hopBy k, ⋯⟩)))).re = 2 ^ #Λ * h ((hopBy k).1 + 2 * (hopBy k).2).toNat
    have := rotate_hop R (x := ⟨x, inside x hx⟩) (y := ⟨_, inside _ hy⟩) (by simpa using ne) _ _ (trial_ignores H Λ _) (trial_ignores H Λ _)
    simp only [show (x + hopBy k).1 + (x + hopBy k).2 - (x.1 + x.2) = (hopBy k).1 + (hopBy k).2 by simp only [Prod.fst_add, Prod.snd_add]; ring] at this
    --> this : ∑ x_1, rotate (spiralAt R Λ x) (trial Λ x ∘ extend Λ) x_1 * (starRingEnd ℂ) (rotate (spiralAt R Λ (x + hopBy k)) (trial Λ (x + hopBy k) ∘ extend Λ) (x_1 ∘ ⇑(Equiv.swap ⟨x, ⋯⟩ ⟨x + hopBy k, ⋯⟩))) = 2 ^ #Λ * mean Λ fun σ => 2 * (↑(R ^ ((hopBy k).1 + (hopBy k).2)) (σ x) (σ (x + hopBy k)) * (trial Λ x σ * (starRingEnd ℂ) (trial Λ (x + hopBy k) σ)))
    simp only [e, this, re, trial_hop H (hΛ x hx) hk h0, h]
  --> main : -4.154478 * (contraction 0 1 1 chain 0 0).re ≤ 2 * (h ((1, 0).1 + 2 * (1, 0).2).toNat + h ((0, 1).1 + 2 * (0, 1).2).toNat + thirdHopping * h ((1, 1).1 + 2 * (1, 1).2).toNat)
  have hops : ∀ k < 4, k ≠ 0 → 2 * h k ≤ hopBound k := fun k hk h0 => by
    --> k : ℕ;  hk : k < 4;  h0 : k ≠ 0  ⊢ 2 * h k ≤ hopBound k
    have near := fun u v : Fin 2 => (Complex.re_le_norm _).trans
      (norm_mul_le_of_le (entry_norm_bound_of_unitary (R ^ ((hopBy k).1 + (hopBy k).2)).2 u v) (contraction_near H hk u v))
    --> near : ∀ (u v : Fin 2), (↑(R ^ ((hopBy k).1 + (hopBy k).2)) u v * (contraction k (↑u) (↑v) chain 0 0 - G k (↑u) (↑v) chain 0 0)).re ≤ 1 * drift k (↑u) (↑v) chain
    simp only [h, div_mul_eq_mul_div]
    --> ⊢ 2 * (∑ x, ∑ x_1, ↑(R ^ ((hopBy k).1 + (hopBy k).2)) x x_1 * contraction k (↑x) (↑x_1) chain 0 0 / 2).re ≤ hopBound k
    rw [hR k hk h0] at near ⊢
    --> near : ∀ (u v : Fin 2), (!![{ re := turned k 0, im := turned k 1 }, { re := turned k 2, im := turned k 3 }; { re := -turned k 2, im := turned k 3 }, { re := turned k 0, im := -turned k 1 }] u v * …).re ≤ 1 * drift k (↑u) (↑v) chain
    --> ⊢ 2 * (∑ x, ∑ x_1, !![{ re := turned k 0, im := turned k 1 }, { re := turned k 2, im := turned k 3 }; { re := -turned k 2, im := turned k 3 }, { re := turned k 0, im := -turned k 1 }] x x_1 * contraction k (↑x) (↑x_1) chain 0 0 / 2).re ≤ hopBound k
    simp [Fin.forall_fin_two, G, hopBound, sum_range_succ] at near ⊢
    linarith [near.1.1, near.1.2, near.2.1, near.2.2]
  have norm := (Complex.re_le_norm _).trans (contraction_near H (k := 0) (by omega) 1 1)
  --> norm : (contraction 0 1 1 chain 0 0 - G 0 1 1 chain 0 0).re ≤ drift 0 1 1 chain
  have last := H.upperBound
  --> last : hopBound 1 + hopBound 2 + 1 * hopBound 3 - -4.154478 * (guess 0 1 1 chain 0 0 0 + drift 0 1 1 chain) < 0
  change _ ≤ 2 * (h 1 + h 2 + thirdHopping * h 3) at main
  --> main : -4.154478 * (contraction 0 1 1 chain 0 0).re ≤ 2 * (h 1 + h 2 + thirdHopping * h 3)
  simp only [Complex.sub_re, G, thirdHopping] at norm main
  --> norm : (contraction 0 1 1 chain 0 0).re - guess 0 1 1 chain 0 0 0 ≤ drift 0 1 1 chain
  --> main : -4.154478 * (contraction 0 1 1 chain 0 0).re ≤ 2 * (h 1 + h 2 + 1 * h 3)
  linarith [hops 1 (by omega) (by omega), hops 2 (by omega) (by omega), hops 3 (by omega) (by omega)]

end Upper
end

theorem main : Facts → Claim (-4.246983) ∧ ¬Claim (-4.154478) :=
  fun H => ⟨Lower.bound H, Upper.bound H⟩
```
